# The two-dimensional Wigner crystal: a lower bound proved in Lean

## Problem

I want rigorous lower and upper bounds on the ground-state energy of the two-dimensional electron gas at a density low enough that it forms a Wigner crystal, in hartree per electron. There is one electron for each 60° rhombus of side 76.18 bohr, so the Wigner–Seitz radius is 40 bohr. You may not assume that the electrons form a lattice. The electrons are nonrelativistic, have spin 1/2 and repel as 1/r, and a rigid, uniform positive background makes the system neutral. The energy includes the background's own. The n² electrons move in a plane, and the background covers n × n cells of it, in the limit of large n.

## Result

The exact value is at least -0.0257368.

## The claim in Lean 4

```lean
import Mathlib

open MeasureTheory

abbrev Space := EuclideanSpace ℝ (Fin 2)

/-- `ψ` is a normalised state of `N` electrons, of which the first `up` have spin up. -/
def IsState (N up : ℕ) (ψ : (Fin N → Space) → ℝ) : Prop :=
  ContDiff ℝ (⊤ : ℕ∞) ψ ∧ HasCompactSupport ψ ∧
    (∀ i j : Fin N, i ≠ j → (i.val < up ↔ j.val < up) → ∀ x, ψ (x ∘ Equiv.swap i j) = -ψ x) ∧
    ∫ x, ψ x ^ 2 = 1

noncomputable def kinetic {N : ℕ} (ψ : (Fin N → Space) → ℝ) : ℝ :=
  1 / 2 * ∫ x, ∑ i, ∑ k, fderiv ℝ ψ x (Pi.single i (EuclideanSpace.single k 1)) ^ 2

/-- The mean energy of `ψ`, if particles at `x` have the potential energy `V x`. -/
noncomputable def energy {N : ℕ} (V ψ : (Fin N → Space) → ℝ) : ℝ :=
  kinetic ψ + ∫ x, V x * ψ x ^ 2

/-- The edges of a cell, which has one electron and a unit of uniform positive charge. -/
noncomputable def edge : Fin 2 → Space :=
  ![!₂[76.18, 0], !₂[38.09, 38.09 * √3]]

/-- The electric potential at `r` of the positive charge in `n` cells along each edge. -/
noncomputable def background (n : ℕ) (r : Space) : ℝ :=
  ∫ t in Set.Icc (0 : Fin 2 → ℝ) (fun _ => n), 1 / ‖r - ∑ k, t k • edge k‖

/-- The Coulomb energy of electrons at `x` and of that positive charge. -/
noncomputable def coulomb {N : ℕ} (n : ℕ) (x : Fin N → Space) : ℝ :=
  (∑ i, ∑ j ∈ Finset.Iio i, 1 / ‖x i - x j‖) - (∑ i, background n (x i)) +
    (∫ t in Set.Icc (0 : Fin 2 → ℝ) (fun _ => n), background n (∑ k, t k • edge k)) / 2

/-- At every large enough size, every state's energy per electron is at least `bound`. -/
def Claim (bound : ℝ) : Prop :=
  ∀ᶠ n : ℕ in Filter.atTop, ∀ ψ, IsState (n ^ 2) (n ^ 2 / 2) ψ →
    n ^ 2 * bound ≤ energy (coulomb n) ψ
```

## Numerical facts

These assertions were checked in ball arithmetic. The proof assumes them, as the proposition `Facts` about exact real numbers, with their definitions in the namespace `Numerics`. A body of `...` stands for an array in the certificate.

```python
# Python never runs this file: see the checker's manual. A body of `...` is an array in data.npz, and a difference of two Nats stops at 0.
# The assertions are all that the proof knows about the data. Its theorem `main` names them after their parts, and numbers them from 1.
# The bounds are at the end. Here are the parts, each with the main section of Solution.lean that explains it. That file also has a glossary.
#
#   stages          Reveal.StageFacts
#   slacks          Reveal.SlackFacts
#   signs           Reveal.SignFacts

# ===== stages =====

# ---- The schedule ----
# The spectra of all its clouds are sums of the same Gaussians exp(-rate k^2). In stage s the cloud grows by the heights of kind 0,
# and the current is the gradient of a cloud with those of kind 1.
def cloud_dim() -> Nat: ...
def cloud_size() -> Nat: ...
def cloud_rate(i: Nat) -> Real: ...
def stage_count() -> Nat: ...
def stage_time(s: Nat) -> Real: ...
def stage_height(kind: Nat, s: Nat, i: Nat) -> Real: ...

assert 2 <= cloud_dim()
assert all(0 < cloud_rate(i) for i in range(cloud_size()))
assert sum(stage_time(s) for s in range(stage_count())) < 1

# The cloud after s stages.
@table(stage_count() + 1, cloud_size())
def cloud_height(s: Nat, i: Nat) -> Real:
    return sum(stage_height(0, t, i) for t in range(s))

# ---- What its sources cost ----
# The integral of k^(2n) exp(-rate k^2).
def cloud_moment(n: Nat, rate: Real) -> Real:
    return sqrt(pi / rate) ** cloud_dim() * prod((cloud_dim() + 2 * l) / (2 * rate) for l in range(n))

# The product of two spectra has a Gaussian for each pair p of rates.
overlap_size = cloud_size() * cloud_size()

def overlap_rate(p: Nat) -> Real:
    return cloud_rate(p // cloud_size()) + cloud_rate(p % cloud_size())

def stage_moment(s: Nat, left: Nat, right: Nat, n: Nat) -> Real:
    return sum(stage_height(left, s, p // cloud_size()) * stage_height(right, s, p % cloud_size()) * cloud_moment(n, overlap_rate(p))
               for p in range(overlap_size))

def stage_cost(s: Nat) -> Real:
    return (stage_moment(s, 0, 0, 0) - 2 * stage_moment(s, 0, 1, 1) + stage_moment(s, 1, 1, 2)) / stage_time(s)

@table(stage_count() + 1)
def stage_share(s: Nat) -> Real:
    return 1 / 4 - sum(stage_moment(t, 1, 1, 1) / (cloud_dim() * stage_time(t)) for t in range(s))

assert all(0 < stage_time(s) and 0 < stage_share(s + 1) for s in range(stage_count()))

# ---- The repulsion that pays for its pulls ----
# At the start (e = 0) and the end (e = 1) of stage s, the pull is 2 r times a sum of Gaussians in space.
def pull_rate(p: Nat) -> Real:
    return 1 / (4 * overlap_rate(p))

@table(stage_count(), 2, overlap_size)
def pull_height(s: Nat, e: Nat, p: Nat) -> Real:
    return -pull_rate(p) * (stage_height(1, s, p // cloud_size()) * cloud_height(s + e, p % cloud_size()) * sqrt(pi / overlap_rate(p)) ** cloud_dim())

# So the repulsion is r^2 times a sum that has a Gaussian for each pair q of those.
repulsion_size = overlap_size * overlap_size

def repulsion_rate(q: Nat) -> Real:
    return pull_rate(q // overlap_size) + pull_rate(q % overlap_size)

@table(repulsion_size)
def repulsion_height(q: Nat) -> Real:
    return sum(2 * pull_height(s, e, q // overlap_size) * pull_height(s, e, q % overlap_size) / (stage_time(s) * stage_share(s + e))
               for s in range(stage_count()) for e in range(2))


# ===== slacks =====

# needs: stages
# ---- How we cut 1 / r ----
# We drop erf(a r) / r, and lower the rest to a roof V. A smooth kernel u then holds the overlap f of two whole clouds, and V - u holds the
# repulsion. V and u are sums of the same Gaussians. The first is the widest in space, and sets Ewald's parameter a.
def smooth_last() -> Nat: ...
def smooth_rate(j: Nat) -> Real: ...  # In Fourier space,
def smooth_height(j: Nat) -> Real: ...  # where u has these heights.
def roof_height(j: Nat) -> Real: ...  # In space.

smooth_size = smooth_last() + 1

assert all(0 < smooth_rate(j) for j in range(smooth_size))

def roof_rate(j: Nat) -> Real:
    return 1 / (4 * smooth_rate(j))

roof_ewald = sqrt(roof_rate(0))

# The heights of u in space.
def smooth_peak(j: Nat) -> Real:
    return smooth_height(j) * sqrt(pi / smooth_rate(j)) ** cloud_dim()

# The heights of f in Fourier space.
def overlap_height(p: Nat) -> Real:
    return cloud_height(stage_count(), p // cloud_size()) * cloud_height(stage_count(), p % cloud_size())

# The lower bound, with this volume for each electron.
def slack_bound(volume: Real) -> Real:
    sources = sum(stage_cost(s) for s in range(stage_count()))
    integral = (2 / (cloud_dim() - 1) * (sqrt(pi) / roof_ewald) ** (cloud_dim() - 1)
                - sum(smooth_peak(j) * cloud_moment(0, roof_rate(j)) for j in range(smooth_size)))
    dropped = 2 / sqrt(pi) * roof_ewald + (sum(smooth_peak(j) for j in range(smooth_size))
                                           - sum(overlap_height(p) * sqrt(pi / overlap_rate(p)) ** cloud_dim() for p in range(overlap_size)))
    return -(sources + integral / volume + dropped) / 2

# ---- Three slacks must be positive ----
# Each is a sum of terms (height + slope s) exp(-rate s), of which the first decays most slowly. Those three numbers are its parts.
def slack_pick(part: Nat, height: Real, slope: Real, rate: Real) -> Real:
    return height if part == 0 else slope if part == 1 else rate

# Kind 0 is the derivative of r V - erfc(a r), at r^2 = s.
def slack_roof(t: Nat, part: Nat) -> Real:
    return (slack_pick(part, (2 / sqrt(pi) * roof_ewald if t == 0 else 0) + roof_height(t), -2 * roof_rate(t) * roof_height(t), roof_rate(t))
            if t < smooth_size else 0)

# Kind 1 is the spectrum of u - f, at k^2 = s.
def slack_waves(t: Nat, part: Nat) -> Real:
    return (slack_pick(part, smooth_height(smooth_size - 1 - t), 0, smooth_rate(smooth_size - 1 - t)) if t < smooth_size
            else slack_pick(part, -overlap_height(t - smooth_size), 0, overlap_rate(t - smooth_size)) if t < smooth_size + overlap_size else 0)

# Kind 2 is V - u less the repulsion, at r^2 = s.
def slack_pairs(t: Nat, part: Nat) -> Real:
    return (slack_pick(part, roof_height(t) - smooth_peak(t), 0, roof_rate(t)) if t < smooth_size
            else slack_pick(part, 0, -repulsion_height(t - smooth_size), repulsion_rate(t - smooth_size)))

def slack_term(kind: Nat, t: Nat, part: Nat) -> Real:
    return slack_roof(t, part) if kind == 0 else slack_waves(t, part) if kind == 1 else slack_pairs(t, part)

# The number of terms after the first.
def slack_count(kind: Nat) -> Nat:
    return smooth_last() + (0 if kind == 0 else overlap_size if kind == 1 else repulsion_size)


# ===== signs =====

# needs: slacks
# ---- The test of a slack's sign ----
# We divide it by its slowest exponential. That leaves a constant, and terms that decay.
@table(3, slack_count(2))
def slack_decay(kind: Nat, t: Nat) -> Real:
    return slack_term(kind, t + 1, 2) - slack_term(kind, 0, 2)

assert all(slack_term(kind, 0, 1) == 0 for kind in range(3))
assert all(0 < slack_decay(kind, t) for kind in range(3) for t in range(slack_count(kind)))

slack_order = 12

# The height and the slope of a term's mth derivative.
@table(3, slack_order + 2, slack_count(2), 2)
def slack_jet(kind: Nat, m: Nat, t: Nat, part: Nat) -> Real:
    return (slack_term(kind, t + 1, part) if m == 0
            else (slack_jet(kind, m - 1, t, 1) if part == 0 else 0) - slack_decay(kind, t) * slack_jet(kind, m - 1, t, part))

# A bound on the mth derivative of all those terms, from s to infinity.
def slack_size(kind: Nat, m: Nat, s: Real) -> Real:
    return sum((abs(slack_jet(kind, m, t, 0)) + (s + 2 / slack_decay(kind, t)) * abs(slack_jet(kind, m, t, 1))) * exp(-slack_decay(kind, t) * s)
               for t in range(slack_count(kind)))

# A lower bound from lo to hi, by Taylor's series.
def slack_least(kind: Nat, order: Nat, lo: Real, hi: Real) -> Real:
    @table(slack_count(kind))
    def fall(t: Nat) -> Real:
        return exp(-slack_decay(kind, t) * lo)
    def derivative(m: Nat) -> Real:
        return sum((slack_jet(kind, m, t, 0) + lo * slack_jet(kind, m, t, 1)) * fall(t) for t in range(slack_count(kind)))
    def power(m: Nat) -> Real:
        return (hi - lo) ** m / factorial(m)
    return slack_term(kind, 0, 0) + (derivative(0) + sum(min(derivative(m + 1), 0) * power(m + 1) for m in range(order))
                                     - slack_size(kind, order + 1, lo) * power(order + 1))

# This is 1 if bisection proves that the slack is positive from lo to hi.
def slack_holds(kind: Nat, depth: Nat, lo: Real, hi: Real) -> Nat:
    return (0 if depth == 0 else 1 if 0 < slack_least(kind, slack_order, lo, hi)
            else slack_holds(kind, depth - 1, (lo + hi) / 2, hi) if slack_holds(kind, depth - 1, lo, (lo + hi) / 2) == 1 else 0)

# We start from a few pieces, which the CPUs share. Beyond the last, the constant outweighs all the terms.
def slack_pieces() -> Nat: ...
def slack_knot(kind: Nat, i: Nat) -> Real: ...

assert all(0 <= slack_knot(kind, i + 1) and slack_holds(kind, 40, slack_knot(kind, i), slack_knot(kind, i + 1)) == 1
           for kind in range(3) for i in range(slack_pieces()))
assert all(slack_knot(kind, 0) == 0 and slack_size(kind, 0, slack_knot(kind, slack_pieces())) < slack_term(kind, 0, 0) for kind in range(3))


# ===== Our system =====

def cell_det(a: Real, b: Real, c: Real, d: Real) -> Real:
    return a * d - b * c

cell_volume = abs(cell_det(76.18, 0, 38.09, 38.09 * sqrt(3)))

assert 0 < cell_volume
assert cloud_dim() == 2
assert -0.0257368 < slack_bound(cell_volume)
```

The certificate's arrays, by value or by size: cloud_dim = 2; cloud_size = 11; cloud_rate: 11; stage_count = 48; stage_time: 48; stage_height: 2 × 48 × 11; smooth_last = 40; smooth_rate: 41; smooth_height: 41; roof_height: 41; slack_pieces = 32; slack_knot: 3 × 33.

## Proof

Comments that start with `-->` or `/->` are Lean's own output: what is new in the first goal and its hypotheses before the next tactic, apart from very long entries. In them, … is a subterm that hasn't changed since that goal or hypothesis was last shown.

```lean
-- Left out here: 106 repetitive declarations (Point, Config, IsFermiState, …, eventually_abs_mutualEnergy_sub_le).
section Reveal.Binding
open Finset MeasureTheory
namespace Jellium.Reveal
variable {d N : ℕ} {ψ V W : Config d N → ℝ}

/-- The unit vector along axis `k`. -/
noncomputable abbrev axis (k : Fin d) : Point d := EuclideanSpace.single k 1

/-- The square of the gradient of `ψ` in the position of particle `i`. -/
noncomputable abbrev gradSq (ψ : Config d N → ℝ) (i : Fin N) (x : Config d N) : ℝ :=
  ∑ k, fderiv ℝ ψ x (Pi.single i (axis k)) ^ 2

/-- The operator `-Δ + V` is nonnegative. -/
structure CannotBind (V : Config d N → ℝ) : Prop where
  continuous : Continuous V
  nonneg : ∀ ψ, ContDiff ℝ 1 ψ → HasCompactSupport ψ → 0 ≤ ∫ x, ∑ i, gradSq ψ i x + V x * ψ x ^ 2

/-- All our integrands are continuous, and vanish with the wave function. -/
theorem integrable_of_wave (compact : HasCompactSupport ψ) {f : Config d N → ℝ}
    (continuous : Continuous f := by fun_prop)
    (zero : ∀ x, ψ x = 0 → fderiv ℝ ψ x = 0 → f x = 0 := by simp +contextual [gradSq]) :
    Integrable f :=
  continuous.integrable_of_hasCompactSupport <| .intro compact fun x hx =>
    zero x (image_eq_zero_of_notMem_tsupport hx) (fderiv_of_notMem_tsupport ℝ hx)

theorem CannotBind.mono (h : CannotBind V) (le : ∀ x, V x ≤ W x)
    (continuous : Continuous W := by fun_prop) : CannotBind W := by
  have := h.continuous
  --> this : Continuous V
  refine ⟨continuous, fun ψ smooth compact => (h.nonneg ψ smooth compact).trans ?_⟩
  --> ψ : Config d N → ℝ;  smooth : ContDiff ℝ 1 ψ;  compact : HasCompactSupport ψ
  --> ⊢ ∫ (x : Config d N), ∑ i, gradSq ψ i x + V x * ψ x ^ 2 ≤ ∫ (x : Config d N), ∑ i, gradSq ψ i x + W x * ψ x ^ 2
  exact integral_mono (integrable_of_wave compact) (integrable_of_wave compact) fun x => by grw [le]

/-- So we get a lower bound on the energy, in any potential that is high enough. -/
theorem CannotBind.le_meanEnergy {c : ℝ} (h : CannotBind V) (hW : LocallyIntegrable W)
    (le : ∀ᵐ x, V x / 2 + c ≤ W x) (smooth : ContDiff ℝ 1 ψ) (compact : HasCompactSupport ψ)
    (norm : ∫ x, ψ x ^ 2 = 1) : c ≤ meanEnergy W ψ := by
  have := h.continuous
  --> this : Continuous V
  have total := h.nonneg ψ smooth compact
  --> total : 0 ≤ ∫ (x : Config d N), ∑ i, gradSq ψ i x + V x * ψ x ^ 2
  have lower : ∫ x, V x * ψ x ^ 2 / 2 + c * ψ x ^ 2 ≤ ∫ x, W x * ψ x ^ 2 :=
    integral_mono_ae (integrable_of_wave compact)
      (integrable_potential_mul_sq hW smooth.continuous compact)
      (le.mono fun x hx => by linear_combination ψ x ^ 2 * hx)
  rw [integral_add (integrable_of_wave compact) (integrable_of_wave compact)] at total lower
  --> total : 0 ≤ (∫ (a : Config d N), ∑ i, gradSq ψ i a) + ∫ (a : Config d N), V a * ψ a ^ 2
  --> lower : (∫ (a : Config d N), V a * ψ a ^ 2 / 2) + ∫ (a : Config d N), c * ψ a ^ 2 ≤ ∫ (x : Config d N), W x * ψ x ^ 2
  rw [integral_div, integral_const_mul, norm] at lower
  --> lower : (∫ (a : Config d N), V a * ψ a ^ 2) / 2 + c * 1 ≤ ∫ (x : Config d N), W x * ψ x ^ 2
  rw [meanEnergy, kineticEnergy]
  --> ⊢ c ≤ (1 / 2 * ∫ (x : Config d N), ∑ i, ∑ k, (fderiv ℝ ψ x) (Pi.single i (EuclideanSpace.single k 1)) ^ 2) + ∫ (x : Config d N), W x * ψ x ^ 2
  linarith

/-! ## Completing a square -/

/-- For one coordinate, the integrand differs from `(∂ψ - X ψ)²` by a derivative. -/
theorem integral_square_nonneg {X : Config d N → ℝ} (hX : ContDiff ℝ 1 X) (smooth : ContDiff ℝ 1 ψ)
    (compact : HasCompactSupport ψ) (v : Config d N) :
    0 ≤ ∫ x, fderiv ℝ ψ x v ^ 2 + (X x ^ 2 + fderiv ℝ X x v) * ψ x ^ 2 := by
  have parts : ∫ x, X x * (2 * ψ x * fderiv ℝ ψ x v) = -∫ x, fderiv ℝ X x v * ψ x ^ 2 :=
    integral_bilinear_hasLineDerivAt_right_eq_neg_left_of_integrable (B := .mul ℝ ℝ) (v := v)
      (g := (ψ · ^ 2)) (integrable_of_wave compact) (integrable_of_wave compact)
      (integrable_of_wave compact)
      (fun x _ => (hX.differentiable_one x).hasFDerivAt.hasLineDerivAt v)
      fun x _ => by simpa using ((smooth.differentiable_one x).hasFDerivAt.pow 2).hasLineDerivAt v
  rw [eq_neg_iff_add_eq_zero,
    ← integral_add (integrable_of_wave compact) (integrable_of_wave compact)] at parts
  --> parts : ∫ (a : Config d N), X a * (2 * ψ a * (fderiv ℝ ψ a) v) + (fderiv ℝ X a) v * ψ a ^ 2 = 0
  exact parts.ge.trans <| integral_mono (integrable_of_wave compact) (integrable_of_wave compact)
    fun x => by linarith [sq_nonneg (fderiv ℝ ψ x v - X x * ψ x)]

/-- **Barta's inequality**: `|X|² + div X` cannot bind, for any field `X`. -/
theorem cannotBind_field {X : Fin N → Fin d → Config d N → ℝ} (hX : ∀ i k, ContDiff ℝ 1 (X i k)) :
    CannotBind fun x => ∑ i, ∑ k, (X i k x ^ 2 + fderiv ℝ (X i k) x (Pi.single i (axis k))) := by
  refine ⟨by fun_prop, fun ψ smooth compact => ?_⟩
  --> ψ : Config d N → ℝ;  smooth : ContDiff ℝ 1 ψ;  compact : HasCompactSupport ψ
  --> ⊢ 0 ≤ ∫ (x : Config d N), ∑ i, gradSq ψ i x + (∑ i, …) * ψ x ^ 2
  simp only [← Fintype.sum_prod_type', sum_mul, ← sum_add_distrib]
  --> ⊢ 0 ≤ ∫ (x : Config d N), ∑ x_1, ((fderiv ℝ ψ x) (Pi.single x_1.1 (axis x_1.2)) ^ 2 + (X x_1.1 x_1.2 x ^ 2 + (fderiv ℝ (X x_1.1 x_1.2) x) (Pi.single x_1.1 (axis x_1.2))) * ψ x ^ 2)
  rw [integral_finsetSum _ fun _ _ => integrable_of_wave compact]
  --> ⊢ 0 ≤ ∑ i, ∫ (a : Config d N), (fderiv ℝ ψ a) (Pi.single i.1 (axis i.2)) ^ 2 + (X i.1 i.2 a ^ 2 + (fderiv ℝ (X i.1 i.2) a) (Pi.single i.1 (axis i.2))) * ψ a ^ 2
  exact sum_nonneg fun _ _ => integral_square_nonneg (hX ..) smooth compact _

/-! ## Holding a particle still -/

section Freeze

variable {ψ : Config d (N + 1) → ℝ} {V : Point d → Config d N → ℝ} (i : Fin (N + 1)) (w : Point d)

/-- The wave function of the other particles, when particle `i` is at `w`. -/
def slice (ψ : Config d (N + 1) → ℝ) (y : Config d N) : ℝ := ψ (i.insertNth w y)

theorem contDiff_slice (smooth : ContDiff ℝ 1 ψ) : ContDiff ℝ 1 (slice i w ψ) :=
  smooth.comp <| contDiff_pi.2 <| by simp [i.forall_iff_succAbove, contDiff_const, contDiff_apply]

theorem hasCompactSupport_slice (compact : HasCompactSupport ψ) :
    HasCompactSupport (slice i w ψ) :=
  compact.comp_isClosedEmbedding <| Isometry.isClosedEmbedding <| .of_dist_eq <| by
    --> ⊢ ∀ (x y : Config d N), dist (i.insertNth w x) (i.insertNth w y) = dist x y
    simp [Fin.dist_insertNth_insertNth]

theorem gradSq_slice (smooth : ContDiff ℝ 1 ψ) (j : Fin N) (y : Config d N) :
    gradSq (slice i w ψ) j y = gradSq ψ (i.succAbove j) (i.insertNth w y) := by
  simp only [gradSq, ← ((contDiff_slice i w smooth).differentiable_one _).lineDeriv_eq_fderiv,
    ← (smooth.differentiable_one _).lineDeriv_eq_fderiv, lineDeriv, slice]
  --> ⊢ ∑ x, deriv (fun t => ψ (i.insertNth w (y + t • Pi.single j (axis x)))) 0 ^ 2 = ∑ x, deriv (fun t => ψ (i.insertNth w y + t • Pi.single (i.succAbove j) (axis x))) 0 ^ 2
  congr! 5
  --> x✝¹ : Fin d;  a✝ : x✝¹ ∈ univ;  x✝ : ℝ
  --> ⊢ i.insertNth w (y + x✝ • Pi.single j (axis x✝¹)) = i.insertNth w y + x✝ • Pi.single (i.succAbove j) (axis x✝¹)
  simp [funext_iff, i.forall_iff_succAbove, Pi.single_apply]

/-- The other particles' potential may depend on where particle `i` is. -/
theorem integral_others_nonneg (h : ∀ w, CannotBind (V w)) (continuous : Continuous ↿V)
    (smooth : ContDiff ℝ 1 ψ) (compact : HasCompactSupport ψ) :
    0 ≤ ∫ x, ∑ j, gradSq ψ (i.succAbove j) x + V (x i) (fun j => x (i.succAbove j)) * ψ x ^ 2 := by
  have keep := (volume_preserving_piFinSuccAbove (fun _ => Point d) i).symm
  --> keep : MeasurePreserving (⇑(MeasurableEquiv.piFinSuccAbove (fun x => Point d) i).symm) volume volume
  refine le_of_le_of_eq (integral_nonneg fun w => ?_) <| (integral_prod _
    (keep.integrable_comp_of_integrable (integrable_of_wave compact))).symm.trans
    (keep.integral_comp' _)
  --> w : Point d
  --> ⊢ 0 w ≤ ∫ (y : Fin N → Point d), ((fun x => …) ∘ ⇑(MeasurableEquiv.piFinSuccAbove (fun x => Point d) i).symm) (w, y)
  simpa [gradSq_slice i w smooth, slice, Fin.insertNthEquiv] using
    (h w).nonneg _ (contDiff_slice i w smooth) (hasCompactSupport_slice i w compact)

theorem sum_succAbove (f : Fin (N + 1) → ℝ) : ∑ j, f (i.succAbove j) = ∑ j, f j - f i := by
  simp [Fin.sum_univ_succAbove f i]

/-- **Hall and Post's inequality.** We hold each particle still in turn, and take the mean. Each
kinetic energy then counts `N` times. -/
theorem CannotBind.freeze [NeZero N] (h : ∀ w, CannotBind (V w))
    (continuous : Continuous ↿V := by fun_prop) :
    CannotBind fun x : Config d (N + 1) => (∑ i, V (x i) fun j => x (i.succAbove j)) / N := by
  refine ⟨by fun_prop, fun ψ smooth compact => ?_⟩
  --> ψ : Config d (N + 1) → ℝ;  smooth : ContDiff ℝ 1 ψ;  compact : HasCompactSupport ψ
  --> ⊢ 0 ≤ ∫ (x : Config d (N + 1)), ∑ i, gradSq ψ i x + (∑ i, V (x i) fun j => x (i.succAbove j)) / ↑N * ψ x ^ 2
  refine (div_nonneg (sum_nonneg (s := univ) fun i _ =>
    integral_others_nonneg i h continuous smooth compact) N.cast_nonneg).trans_eq ?_
  --> ⊢ (∑ i, ∫ (x : Config d (N + 1)), ∑ j, gradSq ψ (i.succAbove j) x + (V (x i) fun j => x (i.succAbove j)) * ψ x ^ 2) / ↑N = …
  rw [← integral_finsetSum _ fun _ _ => integrable_of_wave compact, ← integral_div]
  --> ⊢ ∫ (a : Config d (N + 1)), (∑ i, (∑ j, gradSq ψ (i.succAbove j) a + (V (a i) fun j => a (i.succAbove j)) * ψ a ^ 2)) / ↑N = …
  congr with x
  --> x : Config d (N + 1)
  --> ⊢ (∑ i, (∑ j, gradSq ψ (i.succAbove j) x + (V (x i) fun j => x (i.succAbove j)) * ψ x ^ 2)) / ↑N = …
  simp [sum_succAbove _ (gradSq ψ · x), sum_add_distrib, ← sum_mul]
  --> ⊢ ((↑N + 1) * ∑ j, gradSq ψ j x - ∑ j, gradSq ψ j x + … * ψ x ^ 2) / ↑N = ∑ j, gradSq ψ j x + (∑ i, V (x i) fun j => x (i.succAbove j)) / ↑N * ψ x ^ 2
  field [NeZero.ne N]

end Freeze

end Jellium.Reveal

end Reveal.Binding

section Reveal.Rules

/-! # Four rules for functions of two points

Let a particle at `x` feel the mean of `g x y` over its `m` partners `y`. If that cannot bind, then
we call `g` *harmless*. It may include a potential for one particle, and a constant.

The four rules of this section are all that we shall use. The last is the important one: a partner
at `y` does no more harm than a fixed source there, and it costs one particle to pretend so. -/

open Finset
open scoped RealInnerProductSpace

namespace Jellium.Reveal

variable {d m N : ℕ} {H : Type*} [NormedAddCommGroup H] [InnerProductSpace ℝ H]
  {f g : Point d → Point d → ℝ}

/-- The sum of `g` over the ordered pairs of different particles. -/
def pairSum (g : Point d → Point d → ℝ) (x : Config d N) : ℝ :=
  ∑ i, (∑ j, g (x i) (x j) - g (x i) (x i))

@[fun_prop]
theorem continuous_pairSum (hg : Continuous ↿g) : Continuous (pairSum (N := N) g) := by
  unfold pairSum
  --> ⊢ Continuous fun x => ∑ i, (∑ j, g (x i) (x j) - g (x i) (x i))
  fun_prop

theorem pairSum_add (x : Config d N) :
    pairSum (fun x y => f x y + g x y) x = pairSum f x + pairSum g x := by
  simp [pairSum, sum_add_distrib, add_sub_add_comm]

theorem pairSum_const_mul (c : ℝ) (x : Config d N) :
    pairSum (fun x y => c * g x y) x = c * pairSum g x := by
  simp [pairSum, mul_sum, mul_sub]

theorem pairSum_swap (x : Config d N) : pairSum (fun x y => g y x) x = pairSum g x := by
  simpa [pairSum] using sum_comm

theorem pairSum_left (φ : Point d → ℝ) (x : Config d (m + 1)) :
    pairSum (fun x _ => φ x) x = m * ∑ i, φ (x i) := by
  simp [pairSum, add_mul, mul_sum]

theorem pairSum_mono {x : Config d N} (le : ∀ i j, j ≠ i → f (x i) (x j) ≤ g (x i) (x j)) :
    pairSum f x ≤ pairSum g x := sum_le_sum fun i mem => by
  --> ⊢ ∑ j, f (x i) (x j) - f (x i) (x i) ≤ ∑ j, g (x i) (x j) - g (x i) (x i)
  rw [← sum_erase_eq_sub mem, ← sum_erase_eq_sub mem]
  --> ⊢ ∑ x_1 ∈ univ.erase i, f (x i) (x x_1) ≤ ∑ x_1 ∈ univ.erase i, g (x i) (x x_1)
  exact sum_le_sum fun j mem => le i j (ne_of_mem_erase mem)

/-- Among `m + 1` particles, the mean of `g` over each one's partners cannot bind. -/
structure Harmless (m : ℕ) (g : Point d → Point d → ℝ) : Prop where
  pos : 0 < m
  cannotBind : CannotBind fun x : Config d (m + 1) => pairSum g x / m

/-- The divergence of the field with the components `F k`. -/
noncomputable abbrev divergence (F : Fin d → Point d → H) (x : Point d) : H :=
  ∑ k, fderiv ℝ (F k) x (axis k)

/-- **Rule 1.** The kinetic energy pays for any fixed field. -/
theorem harmless_field {F : Fin d → Point d → ℝ} (hF : ∀ k, ContDiff ℝ 1 (F k)) (pos : 0 < m) :
    Harmless m fun x _ => 4 * ∑ k, F k x ^ 2 + 2 * divergence F x := by
  refine ⟨pos, (cannotBind_field (X := fun i k x => 2 * F k (x i)) (by fun_prop)).mono fun x => ?_⟩
  --> x : Config d (m + 1)
  --> ⊢ ∑ i, ∑ k, ((2 * F k (x i)) ^ 2 + (fderiv ℝ (fun x => 2 * F k (x i)) x) (Pi.single i (axis k))) ≤ pairSum (fun x x_1 => …) x / ↑m
  have deriv (i k) : HasFDerivAt (fun x : Config d (m + 1) => 2 * F k (x i)) _ x :=
    (((hF k).differentiable_one _).hasFDerivAt.comp x (hasFDerivAt_apply i x)).const_mul 2
  --> deriv : ∀ (i : Fin (m + 1)) (k : Fin d), HasFDerivAt (fun x => 2 * F k (x i)) (2 • fderiv ℝ (F k) (x i) ∘SL ContinuousLinearMap.proj i) x
  norm_num [pairSum_left, pos.ne', (deriv _ _).fderiv, sum_add_distrib, mul_pow, ← mul_sum]

namespace Harmless

/-- **Rule 2.** We may exchange the two points in any term, and raise the function. -/
theorem mono (h : Harmless m f) (le : ∀ x y, f x y + f y x ≤ g x y + g y x)
    (continuous : Continuous ↿g := by fun_prop) : Harmless m g := by
  refine ⟨h.pos, h.cannotBind.mono fun x => div_le_div_of_nonneg_right ?_ m.cast_nonneg⟩
  --> x : Config d (m + 1)  ⊢ pairSum f x ≤ pairSum g x
  have := pairSum_mono (f := fun x y => f x y + f y x) (g := fun x y => g x y + g y x) (x := x)
    fun _ _ _ => le ..
  --> this : pairSum (fun x y => f x y + f y x) x ≤ pairSum (fun x y => g x y + g y x) x
  rw [pairSum_add, pairSum_add, pairSum_swap (g := f), pairSum_swap (g := g)] at this
  --> this : pairSum f x + pairSum f x ≤ pairSum g x + pairSum g x
  linarith

/-- **Rule 3.** We may add the square of a sum over all the particles. -/
theorem add_square (h : Harmless m g) {c : ℝ} (hc : 0 ≤ c) (δ : Point d → H)
    (continuous : Continuous δ := by fun_prop) :
    Harmless m fun x y => g x y + c * (⟪δ x, δ y⟫ + ‖δ x‖ ^ 2 / m) := by
  have square (x : Config d (m + 1)) :
      pairSum (fun x y => ⟪δ x, δ y⟫ + ‖δ x‖ ^ 2 / m) x = ‖∑ i, δ (x i)‖ ^ 2 := by
    rw [pairSum_add, pairSum_left]
    --> ⊢ pairSum (fun x y => ⟪δ x, δ y⟫) x + ↑m * ∑ i, ‖δ (x i)‖ ^ 2 / ↑m = ‖∑ i, δ (x i)‖ ^ 2
    simp [pairSum, ← inner_sum, ← sum_inner, ← sum_div, mul_div_cancel₀, h.pos.ne']
  refine ⟨h.pos, ?_⟩
  --> ⊢ CannotBind fun x => pairSum (fun x y => g x y + c * (⟪δ x, δ y⟫ + ‖δ x‖ ^ 2 / ↑m)) x / ↑m
  simp only [pairSum_add (f := g), pairSum_const_mul, square, add_div]
  --> ⊢ CannotBind fun x => pairSum g x / ↑m + c * ‖∑ i, δ (x i)‖ ^ 2 / ↑m
  exact h.cannotBind.mono (fun x => le_add_of_nonneg_right (by positivity))
    (h.cannotBind.continuous.add (by fun_prop))

/-- **Rule 4.** If `f` is harmless when its second point is fixed anywhere, then it is so when that
point is the partner, provided that there is one more particle. -/
theorem freeze (h : ∀ w, Harmless m fun x y => g x y + f x w) (hf : Continuous ↿f := by fun_prop)
    (hg : Continuous ↿g := by fun_prop) : Harmless (m + 1) fun x y => g x y + f x y := by
  refine ⟨m.succ_pos, (CannotBind.freeze (fun w => (h w).cannotBind)
    (by unfold pairSum; fun_prop)).mono fun x => le_of_eq ?_⟩
  -- A pair remains whenever we hold one of the `m` other particles.
  --> x : Config d (m + 1 + 1)
  --> ⊢ (∑ i, (pairSum (fun x_1 y => g x_1 y + f x_1 (x i)) fun j => x (i.succAbove j)) / ↑m) / ↑(m + 1) = pairSum (fun x y => g x y + f x y) x / ↑(m + 1)
  have others : ∑ i : Fin _, pairSum g (fun j => x (i.succAbove j)) = m * pairSum g x := by
    simp only [pairSum, fun i y => sum_succAbove i fun j => g y (x j),
      fun i => sum_succAbove i fun k => ∑ j, g (x k) (x j) - g (x k) (x i) - g (x k) (x k)]
    --> ⊢ ∑ i, (∑ j, (∑ j_1, g (x j) (x j_1) - g (x j) (x i) - g (x j) (x j)) - (∑ j, g (x i) (x j) - g (x i) (x i) - g (x i) (x i))) = ↑m * ∑ i, (∑ j, g (x i) (x j) - g (x i) (x i))
    simp [sum_comm (f := fun i j => g (x j) (x i))]
    --> ⊢ (↑m + 1 + 1) * ∑ x_1, ∑ j, g (x x_1) (x j) - ∑ x_1, ∑ j, g (x x_1) (x j) - (↑m + 1 + 1) * ∑ x_1, g (x x_1) (x x_1) - (∑ x_1, ∑ j, g (x x_1) (x j) - ∑ x_1, g (x x_1) (x x_1) - ∑ x_1, g (x x_1) (x x_1)) = ↑m * (∑ x_1, ∑ j, g (x x_1) (x j) - ∑ x_1, g (x x_1) (x x_1))
    ring
  --> others : (∑ i, pairSum g fun j => x (i.succAbove j)) = ↑m * pairSum g x
  have held : ∑ i : Fin _, ∑ j, f (x (i.succAbove j)) (x i) = pairSum f x :=
    (sum_congr rfl fun i _ => sum_succAbove i fun j => f (x j) (x i)).trans (pairSum_swap x)
  --> held : ∑ i, ∑ j, f (x (i.succAbove j)) (x i) = pairSum f x
  simp only [pairSum_add, pairSum_left, ← sum_div, sum_add_distrib, ← mul_sum, others, held]
  --> ⊢ (↑m * pairSum g x + ↑m * pairSum f x) / ↑m / ↑(m + 1) = (pairSum g x + pairSum f x) / ↑(m + 1)
  field [(h 0).pos.ne']

end Harmless

end Jellium.Reveal

end Reveal.Rules

section Reveal.Step

/-! # Revealing one particle

We reveal the particles one at a time, and hold them still from then on. We remember just two things
about them. The field `F` is a multiple of our guess at the gradient of `log |ψ|`, for a hidden
particle. The vector `z` is the charge that the hidden ones have yet to cancel.

Each hidden particle at `x` carries a *cloud* `α x`, which is a vector of any inner product space.
The overlap of two clouds is their pair potential. As we reveal particles, the clouds shrink to
nothing, and the field's *share* `b` of the kinetic energy grows. The induction runs the other way.

A revealed particle adds its `pull` to the field. The square of the field then gains a cross term,
which involves three particles. **We choose the change of `z` so that this term cancels.** -/

open Finset
open scoped RealInnerProductSpace BoundedContinuousFunction

namespace Jellium.Reveal

variable {d m : ℕ} {H : Type*} [NormedAddCommGroup H] [InnerProductSpace ℝ H] {n b b' C : ℝ}
  {α α' : Point d →ᵇ H} {j : Fin d → Point d → H} {U W : Point d → Point d → ℝ}

/-- What a field adds to the potential. The part `4 b` of the kinetic energy can pay for this. -/
noncomputable abbrev fieldCost (b : ℝ) (F : Fin d → Point d → ℝ) (x : Point d) : ℝ :=
  (∑ k, F k x ^ 2) / b + 2 * divergence F x

/-- The statement of our induction. With `m` hidden partners, the function `U` makes up for the
field and the clouds, whatever we remember. The weight `n` will be the number of all partners. -/
structure Covers (m : ℕ) (n b : ℝ) (α : Point d →ᵇ H) (U : Point d → Point d → ℝ) : Prop where
  pos : 0 < b
  continuous : Continuous ↿U
  harmless (z : H) (F : Fin d → Point d → ℝ) (smooth : ∀ k, ContDiff ℝ 1 (F k)) :
    Harmless m fun x y => fieldCost b F x + n * ⟪α x - z, α y - z⟫ + U x y

/-- Once the clouds are gone, only two squares are left. -/
theorem covers_zero (pos : 0 < m) (hn : 0 ≤ n) :
    Covers m n (1 / 4) (0 : Point d →ᵇ H) fun _ _ => 0 := by
  refine ⟨by simp, continuous_const, fun z F hF => (harmless_field hF pos).mono fun x y => ?_⟩
  --> z : H;  F : Fin d → Point d → ℝ;  hF : ∀ (k : Fin d), ContDiff ℝ 1 (F k);  x y : Point d
  --> ⊢ 4 * ∑ k, F k x ^ 2 + 2 * divergence F x + (4 * ∑ k, F k y ^ 2 + 2 * divergence F y) ≤ fieldCost (1 / 4) F x + n * ⟪0 x - z, 0 y - z⟫ + 0 + (fieldCost (1 / 4) F y + n * ⟪0 y - z, 0 x - z⟫ + 0)
  simp [fieldCost]
  --> ⊢ … ≤ (∑ k, F k x ^ 2) * 4 + 2 * divergence F x + n * ‖z‖ ^ 2 + ((∑ k, F k y ^ 2) * 4 + 2 * divergence F y + n * ‖z‖ ^ 2)
  linarith [show 0 ≤ n * ‖z‖ ^ 2 by positivity]

theorem Covers.mono (h : Covers m n b α U) (le : ∀ x y, U x y ≤ W x y)
    (continuous : Continuous ↿W := by fun_prop) : Covers m n b α W :=
  ⟨h.pos, continuous, fun z F hF => (h.harmless z F hF).mono fun x y => by grw [le, le]⟩

/-- The *pull* at `x` of a cloud is its overlap with the current `j`. This is its square. -/
noncomputable abbrev pullSq (j : Fin d → Point d → H) (x : Point d) (a : H) : ℝ :=
  ∑ k, ⟪j k x, a⟫ ^ 2

/-- The charge that must be created, if a cloud changes by `δ`, and the current `j` brings the rest.
The last term is for a particle with the velocity `v`. -/
noncomputable abbrev source (δ : Point d → H) (j : Fin d → Point d → H) (x : Point d)
    (v : Fin d → ℝ) : H :=
  δ x + divergence j x + ∑ k, v k • j k x

/-- How the field's cost changes, when we reveal a particle with the cloud `a`. The part of that
change that is linear in `a - z` is an inner product, and so `z` can absorb it. -/
theorem fieldCost_le {F : Fin d → Point d → ℝ} (hF : ∀ k, ContDiff ℝ 1 (F k))
    (hj : ∀ k, ContDiff ℝ 1 (j k)) (hb : 0 < b) (hb' : 0 < b') (a z : H) (x : Point d)
    {v : Fin d → ℝ} (hv : ∀ k, v k = (F k x + n * ⟪j k x, z⟫) / b') :
    fieldCost b' (fun k x => F k x - n * ⟪j k x, a - z⟫) x + (b' - b) * ∑ k, v k ^ 2 +
      2 * n * ⟪divergence j x + ∑ k, v k • j k x, a - z⟫ ≤
        fieldCost b F x + n ^ 2 * pullSq j x a / b' := by
  simp only [fieldCost, mul_sum, sum_div, ← sum_add_distrib, sum_inner]
  --> ⊢ ∑ x_1, ((F x_1 x - n * ⟪j x_1 x, a - z⟫) ^ 2 / b' + 2 * (fderiv ℝ (fun x => F x_1 x - n * ⟪j x_1 x, a - z⟫) x) (axis x_1) + (b' - b) * v x_1 ^ 2 + 2 * n * ⟪(fderiv ℝ (j x_1) x) (axis x_1) + v x_1 • j x_1 x, a - z⟫) ≤ ∑ x_1, (F x_1 x ^ 2 / b + 2 * (fderiv ℝ (F x_1) x) (axis x_1) + n ^ 2 * ⟪j x_1 x, a⟫ ^ 2 / b')
  refine sum_le_sum fun k _ => ?_
  --> k : Fin d;  x✝ : k ∈ univ
  --> ⊢ (F k x - n * ⟪j k x, a - z⟫) ^ 2 / b' + 2 * (fderiv ℝ (fun x => F k x - n * ⟪j k x, a - z⟫) x) (axis k) + (b' - b) * v k ^ 2 + 2 * n * ⟪(fderiv ℝ (j k) x) (axis k) + v k • j k x, a - z⟫ ≤ F k x ^ 2 / b + 2 * (fderiv ℝ (F k) x) (axis k) + n ^ 2 * ⟪j k x, a⟫ ^ 2 / b'
  rw [(((hF k).differentiable_one x).hasFDerivAt.fun_sub <| .const_mul
    (((hj k).differentiable_one x).hasFDerivAt.inner ℝ (hasFDerivAt_const (a - z) x)) n).fderiv]
  --> ⊢ … + 2 * (fderiv ℝ (F k) x - n • fderivInnerCLM ℝ (j k x, a - z) ∘SL (fderiv ℝ (j k) x).prod 0) (axis k) + (b' - b) * v k ^ 2 + … ≤ …
  refine (le_add_of_nonneg_right (b := (F k x - b * v k) ^ 2 / b) (by positivity)).trans_eq ?_
  --> ⊢ … + (F k x - b * v k) ^ 2 / b = …
  simp [hv, inner_add_left, inner_sub_right, real_inner_smul_left]
  field

/-- **The step.** With one more hidden particle, we can afford the cloud `α` in place of `α'`. We
pay for the squares of the source and of the pull. The last term will vanish in a large system. -/
theorem Covers.step (h : Covers m n b' α' U) (hn : 0 ≤ n) (hb : 0 < b)
    (hj : ∀ k, ContDiff ℝ 1 (j k))
    (pays : ∀ x v, n * ‖source (α - α') j x v‖ ^ 2 ≤ C + (b' - b) * ∑ k, v k ^ 2) :
    Covers (m + 1) n b α fun x y =>
      U x y + C + n ^ 2 * pullSq j x (α' y) / b' + n * ‖α x - α' x‖ ^ 2 / (m + 1 : ℕ) := by
  have := h.continuous
  --> this : Continuous ↿U
  refine ⟨hb, by fun_prop, fun z F hF => ?_⟩
  --> z : H;  F : Fin d → Point d → ℝ;  hF : ∀ (k : Fin d), ContDiff ℝ 1 (F k)
  --> ⊢ Harmless (m + 1) fun x y => fieldCost b F x + n * ⟪α x - z, α y - z⟫ + (… + n * ‖α x - α' x‖ ^ 2 / ↑(m + 1))
  let v x k := (F k x + n * ⟪j k x, z⟫) / b'
  let cross x w :=
    (b' - b) * ∑ k, v x k ^ 2 + 2 * n * ⟪divergence j x + ∑ k, v x k • j k x, α' w - z⟫
  -- If we find the particle at `w`, then we subtract its source from `z`, and its pull from `F`.
  have held (w) : Harmless m fun x y => (fieldCost b F x + n * ⟪α' x - z, α' y - z⟫ + U x y + C) +
      (n ^ 2 * pullSq j x (α' w) / b' + 2 * n * ⟪α w - α' w, α' x - z⟫ +
        (cross w x - cross x w)) := by
    let ζ := source (α - α') j w (v w)
    refine (h.harmless (z - ζ) (fun k x => F k x - n * ⟪j k x, α' w - z⟫)
      fun k => (hF k).sub (contDiff_const.mul ((hj k).inner ℝ contDiff_const))).mono fun x y => ?_
    --> x y : Point d
    --> ⊢ fieldCost b' (fun k x => F k x - n * ⟪j k x, α' w - z⟫) x + n * ⟪α' x - (z - ζ), α' y - (z - ζ)⟫ + U x y + (fieldCost b' (fun k x => F k x - n * ⟪j k x, α' w - z⟫) y + n * ⟪α' y - (z - ζ), α' x - (z - ζ)⟫ + U y x) ≤ … + (fieldCost b F y + n * ⟪α' y - z, α' x - z⟫ + U y x + C + (n ^ 2 * pullSq j y (α' w) / b' + 2 * n * ⟪α w - α' w, α' y - z⟫ + (cross w y - cross y w)))
    have field (x) := fieldCost_le (v := v x) hF hj hb h.pos (α' w) z x fun _ => rfl
    --> field : ∀ (x : Point d), fieldCost b' (fun k x => F k x - n * ⟪j k x, α' w - z⟫) x + (b' - b) * ∑ k, v x k ^ 2 + 2 * n * ⟪divergence j x + ∑ k, v x k • j k x, α' w - z⟫ ≤ fieldCost b F x + n ^ 2 * pullSq j x (α' w) / b'
    have jump (a) : ⟪ζ, a⟫ = ⟪α w - α' w, a⟫ + ⟪divergence j w + ∑ k, v w k • j k w, a⟫ := by
      simp [ζ, inner_add_left, add_assoc]
    simp only [← sub_add, inner_add_left (α' _ - z), inner_add_right _ (α' _ - z),
      real_inner_self_eq_norm_sq, real_inner_comm ζ, jump (α' _ - z), cross]
    linear_combination field x + field y + 2 * pays w (v w)
  -- Now `w` becomes a partner of `x`. So we may exchange them, and the cross terms cancel.
  refine ((Harmless.freeze held).add_square hn fun x => α x - α' x).mono fun x y => ?_
  --> x y : Point d  ⊢ (long)
  have clouds (x y) : ⟪α x - z, α y - z⟫ = ⟪α' x - z, α' y - z⟫ + ⟪α x - α' x, α y - α' y⟫ +
      ⟪α x - α' x, α' y - z⟫ + ⟪α y - α' y, α' x - z⟫ := by
    simp only [real_inner_comm _ (α y - α' y), inner_sub_left, inner_sub_right]
    --> ⊢ ⟪α x, α y⟫ - ⟪z, α y⟫ - (⟪α x, z⟫ - ⟪z, z⟫) = ⟪α' x, α' y⟫ - ⟪z, α' y⟫ - (⟪α' x, z⟫ - ⟪z, z⟫) + (⟪α x, α y⟫ - ⟪α' x, α y⟫ - (⟪α x, α' y⟫ - ⟪α' x, α' y⟫)) + (⟪α x, α' y⟫ - ⟪α' x, α' y⟫ - (⟪α x, z⟫ - ⟪α' x, z⟫)) + (⟪α' x, α y⟫ - ⟪z, α y⟫ - (⟪α' x, α' y⟫ - ⟪z, α' y⟫))
    ring
  linear_combination -n * (clouds x y + clouds y x)

end Jellium.Reveal

end Reveal.Step

section Reveal.Schedule

/-! # Revealing all the particles

Our *time* is the fraction of the particles that are hidden. We divide it into a few *stages*, in
each of which the cloud and the share change at a steady rate, with a steady current. A stage has a
step for each of its particles. The steps' costs are of order `1 / n`, and so their sum has a limit.

The result holds for every state, in any dimension, and needs no invariance under translations. -/

open Filter Finset
open scoped RealInnerProductSpace BoundedContinuousFunction

namespace Jellium.Reveal

variable {d m : ℕ} {H : Type*} [NormedAddCommGroup H] [InnerProductSpace ℝ H]
  {n b b' C τ t θ ε : ℝ} {α α' : Point d →ᵇ H} {j : Fin d → Point d → H} {U : Point d → Point d → ℝ}

/-- In the time `τ`, the cloud grows from `α'` to `α`, and the share falls from `b'` to `b`. The
total current is `j`. That fall and the cost `C` must pay for the source, at every velocity. -/
structure IsStage (τ C b' b : ℝ) (α' α : Point d →ᵇ H) (j : Fin d → Point d → H) : Prop where
  time_pos : 0 < τ
  share_pos : 0 < b
  smooth : ∀ k, ContDiff ℝ 1 (j k)
  pays : ∀ x v, ‖source (α - α') j x v‖ ^ 2 ≤ τ * (C + (b' - b) * ∑ k, v k ^ 2)

theorem share_between_pos (hb' : 0 < b') (hb : 0 < b) (low : 0 ≤ t) (high : t ≤ 1) :
    0 < b' + t * (b - b') :=
  (convex_Ioi (0 : ℝ)).add_smul_sub_mem hb' hb ⟨low, high⟩

/-- The cost of the pull is convex in time. So the trapezoid rule overestimates it. -/
theorem pullSq_between_le (hb' : 0 < b') (hb : 0 < b) (low : 0 ≤ t) (high : t ≤ 1) (x : Point d)
    (a' a : H) : pullSq j x (a' + t • (a - a')) / (b' + t * (b - b')) ≤
      (1 - t) * (pullSq j x a' / b') + t * (pullSq j x a / b) := by
  have pos := share_between_pos hb' hb low high
  --> pos : 0 < b' + t * (b - b')
  have rest := sub_nonneg.2 high
  --> rest : 0 ≤ 1 - t
  simp only [sum_div, mul_sum, ← sum_add_distrib, inner_add_right, real_inner_smul_right,
    inner_sub_right]
  --> ⊢ ∑ x_1, (⟪j x_1 x, a'⟫ + t * (⟪j x_1 x, a⟫ - ⟪j x_1 x, a'⟫)) ^ 2 / (b' + t * (b - b')) ≤ ∑ x_1, ((1 - t) * (⟪j x_1 x, a'⟫ ^ 2 / b') + t * (⟪j x_1 x, a⟫ ^ 2 / b))
  refine sum_le_sum fun k _ => ?_
  --> k : Fin d;  x✝ : k ∈ univ
  --> ⊢ (⟪j k x, a'⟫ + t * (⟪j k x, a⟫ - ⟪j k x, a'⟫)) ^ 2 / (b' + t * (b - b')) ≤ (1 - t) * (⟪j k x, a'⟫ ^ 2 / b') + t * (⟪j k x, a⟫ ^ 2 / b)
  field_simp
  --> ⊢ … * b' * b ≤ (b' + t * (b - b')) * (⟪j k x, a'⟫ ^ 2 * b * (1 - t) + t * ⟪j k x, a⟫ ^ 2 * b')
  linarith [show 0 ≤ t * (1 - t) * (⟪j k x, a'⟫ * b - ⟪j k x, a⟫ * b') ^ 2 by positivity]

namespace IsStage

/-- One step takes us through the part `θ` of a stage. -/
theorem step (stage : IsStage τ C b' b α' α j) (hn : 0 ≤ n) (hb' : 0 < b') (ht : 0 ≤ t) (hθ : 0 ≤ θ)
    (within : t + θ ≤ 1) (short : n * θ ≤ 1 / τ) (many : ‖α - α'‖ ^ 2 / (m + 1 : ℕ) ≤ τ * ε)
    (h : Covers m n (b' + t * (b - b')) (α' + t • (α - α')) U) :
    Covers (m + 1) n (b' + (t + θ) * (b - b')) (α' + (t + θ) • (α - α')) fun x y => U x y + θ * C +
      (n * θ) ^ 2 * ((1 - t) * (pullSq j x (α' y) / b') + t * (pullSq j x (α y) / b)) + θ * ε := by
  obtain ⟨hτ, hb, hj, pays⟩ := stage
  --> hτ : 0 < τ;  hb : 0 < b;  hj : ∀ (k : Fin d), ContDiff ℝ 1 (j k)
  --> pays : ∀ (x : Point d) (v : Fin d → ℝ), ‖source (⇑(α - α')) j x v‖ ^ 2 ≤ τ * (C + (b' - b) * ∑ k, v k ^ 2)
  have := h.continuous
  --> this : Continuous ↿U
  have part {x c : ℝ} (hx : 0 ≤ x) (le : x ≤ τ * c) : n * (θ ^ 2 * x) ≤ θ * c := by
    grw [sq, ← mul_assoc, ← mul_assoc, short, le]
    --> ⊢ 1 / τ * θ * (τ * c) ≤ θ * c
    exact le_of_eq (by field)
  have pos := share_between_pos hb' hb (by positivity) within
  --> pos : 0 < b' + (t + θ) * (b - b')
  refine (h.step (j := fun k => θ • j k) (C := θ * C) hn pos (by fun_prop) fun x v => ?_).mono
    fun x y => ?_
  --> x : Point d;  v : Fin d → ℝ
  --> ⊢ n * ‖source (⇑(α' + (t + θ) • (α - α') - (α' + t • (α - α')))) (fun k => θ • j k) x v‖ ^ 2 ≤ θ * C + (b' + t * (b - b') - (b' + (t + θ) * (b - b'))) * ∑ k, v k ^ 2
  · convert part (sq_nonneg _) (pays x v) using 1
    --> ⊢ … = n * (θ ^ 2 * ‖source (⇑(α - α')) j x v‖ ^ 2)
    · rw [← mul_pow, ← norm_smul_of_nonneg hθ]
      --> ⊢ … = n * ‖θ • source (⇑(α - α')) j x v‖ ^ 2
      simp [source, divergence, add_smul, fderiv_const_smul_field, smul_sum, smul_comm θ (v _)]
    --> ⊢ θ * C + (b' + t * (b - b') - (b' + (t + θ) * (b - b'))) * ∑ k, v k ^ 2 = θ * (C + (b' - b) * ∑ k, v k ^ 2)
    · ring
  --> x y : Point d
  --> ⊢ U x y + θ * C + n ^ 2 * pullSq (fun k => θ • j k) x ((α' + t • (α - α')) y) / (b' + t * (b - b')) + n * ‖(α' + (t + θ) • (α - α')) x - (α' + t • (α - α')) x‖ ^ 2 / ↑(m + 1) ≤ …
  · grw [← pullSq_between_le hb' hb ht (by linarith), ← part (by positivity) many,
      ← (α - α').norm_coe_le_norm x]
    --> ⊢ … ≤ U x y + θ * C + (n * θ) ^ 2 * (pullSq j x (α' y + t • (α y - α' y)) / (b' + t * (b - b'))) + n * (θ ^ 2 * (‖(α - α') x‖ ^ 2 / ↑(m + 1)))
    simp [pullSq, add_smul, norm_smul, real_inner_smul_left, mul_pow, ← mul_sum, mul_div_assoc,
      mul_assoc]

/-- A whole stage needs about `n τ` more hidden particles. -/
theorem covers {S : ℕ} (stage : IsStage τ C b' b α' α j) (hn : 0 ≤ n) (long : n * τ + 1 ≤ S)
    (many : ∀ l ≥ m, ‖α - α'‖ ^ 2 / l ≤ τ * ε) (h : Covers m n b' α' U) :
    Covers (m + S) n b α fun x y =>
      U x y + n * ((pullSq j x (α' y) / b' + pullSq j x (α y) / b) / (2 * τ)) + C + ε := by
  have ⟨hτ, hb, hj, _⟩ := stage
  --> hτ : 0 < τ;  hb : 0 < b;  hj : ∀ (k : Fin d), ContDiff ℝ 1 (j k)
  --> pays✝ : ∀ (x : Point d) (v : Fin d → ℝ), ‖source (⇑(α - α')) j x v‖ ^ 2 ≤ τ * (C + (b' - b) * ∑ k, v k ^ 2)
  have ⟨hb', hU, _⟩ := h
  --> hb' : 0 < b';  hU : Continuous ↿U
  --> harmless✝ : ∀ (z : H) (F : Fin d → Point d → ℝ), (∀ (k : Fin d), ContDiff ℝ 1 (F k)) → Harmless m fun x y => fieldCost b' F x + n * ⟪α' x - z, α' y - z⟫ + U x y
  have hS : (0 : ℝ) < S := lt_of_lt_of_le (by positivity) long
  let P' x y := pullSq j x (α' y) / b'
  let P x y := pullSq j x (α y) / b
  have upTo (i : ℕ) (le : i ≤ S) :
      Covers (m + i) n (b' + i / S * (b - b')) (α' + (i / S : ℝ) • (α - α')) fun x y => U x y +
        i / S * (C + ε) + (n / S) ^ 2 * i * (P' x y + (i - 1) / (2 * S) * (P x y - P' x y)) := by
    induction i with
    --> le : 0 ≤ S
    --> ⊢ Covers (m + 0) n (b' + ↑0 / ↑S * (b - b')) (α' + (↑0 / ↑S) • (α - α')) fun x y => U x y + ↑0 / ↑S * (C + ε) + (n / ↑S) ^ 2 * ↑0 * (P' x y + (↑0 - 1) / (2 * ↑S) * (P x y - P' x y))
    | zero => simpa using h
    | succ i ih =>
      --> ih : i ≤ S → Covers (m + i) n (b' + ↑i / ↑S * (b - b')) (α' + (↑i / ↑S) • (α - α')) fun x y => U x y + ↑i / ↑S * (C + ε) + (n / ↑S) ^ 2 * ↑i * (P' x y + (↑i - 1) / (2 * ↑S) * (P x y - P' x y))
      --> le : i + 1 ≤ S
      --> ⊢ Covers (m + (i + 1)) n (b' + ↑(i + 1) / ↑S * (b - b')) (α' + (↑(i + 1) / ↑S) • (α - α')) fun x y => U x y + ↑(i + 1) / ↑S * (C + ε) + (n / ↑S) ^ 2 * ↑(i + 1) * (P' x y + (↑(i + 1) - 1) / (2 * ↑S) * (P x y - P' x y))
      rw [Nat.cast_succ, add_div]
      --> ⊢ Covers (m + (i + 1)) n (b' + (↑i / ↑S + 1 / ↑S) * (b - b')) (α' + (↑i / ↑S + 1 / ↑S) • (α - α')) fun x y => U x y + (↑i / ↑S + 1 / ↑S) * (C + ε) + (n / ↑S) ^ 2 * (↑i + 1) * (P' x y + (↑i + 1 - 1) / (2 * ↑S) * (P x y - P' x y))
      refine (stage.step hn hb' (by positivity) (by positivity) (by field_simp; /-> ⊢ ↑i + 1 ≤ ↑S -/ exact mod_cast le)
        (by field_simp; linarith) (many _ (by omega)) (ih (by omega))).mono fun x y => le_of_eq ?_
      --> x y : Point d
      --> ⊢ U x y + ↑i / ↑S * (C + ε) + (n / ↑S) ^ 2 * ↑i * (P' x y + (↑i - 1) / (2 * ↑S) * (P x y - P' x y)) + 1 / ↑S * C + (n * (1 / ↑S)) ^ 2 * ((1 - ↑i / ↑S) * (pullSq j x (α' y) / b') + ↑i / ↑S * (pullSq j x (α y) / b)) + 1 / ↑S * ε = …
      ring
  have whole := upTo S le_rfl
  --> whole : Covers (m + S) n (b' + ↑S / ↑S * (b - b')) (α' + (↑S / ↑S) • (α - α')) fun x y => U x y + ↑S / ↑S * (C + ε) + (n / ↑S) ^ 2 * ↑S * (P' x y + (↑S - 1) / (2 * ↑S) * (P x y - P' x y))
  simp only [div_self hS.ne', one_mul, one_smul, add_sub_cancel] at whole
  --> whole : Covers (m + S) n b α fun x y => U x y + (C + ε) + …
  refine whole.mono fun x y => ?_
  --> x y : Point d
  --> ⊢ U x y + (C + ε) + (n / ↑S) ^ 2 * ↑S * (P' x y + (↑S - 1) / (2 * ↑S) * (P x y - P' x y)) ≤ …
  have weight : n * (S + 1) / S ^ 2 ≤ 1 / τ := by field_simp; /-> ⊢ n * (↑S + 1) * τ ≤ ↑S ^ 2 -/ nlinarith
  linear_combination (norm := exact le_of_eq (by simp only [P, P']; /-> ⊢ U x y + (C + ε) + (n / ↑S) ^ 2 * ↑S * (pullSq j x (α' y) / b' + (↑S - 1) / (2 * ↑S) * (pullSq j x (α y) / b - pullSq j x (α' y) / b')) + (n * … / 2 * (1 / τ) + (n / ↑S) ^ 2 * (pullSq j x (α y) / b)) - (U x y + n * ((pullSq j x (α' y) / b' + pullSq j x (α y) / b) / (2 * τ)) + C + ε + (n * (pullSq j x (α' y) / b' + pullSq j x (α y) / b) / 2 * (n * (↑S + 1) / ↑S ^ 2) + 0)) = 0 -/ field))
    n * (P' x y + P x y) / 2 * weight + (by positivity : 0 ≤ (n / S) ^ 2 * P x y)

end IsStage

/-- **A schedule** grows a cloud from nothing, in less than a unit of time. -/
structure Schedule (d : ℕ) (H : Type*) [NormedAddCommGroup H] [InnerProductSpace ℝ H] where
  /-- The number of stages. -/
  stages : ℕ
  /-- The cloud after `s` stages. -/
  cloud (s : ℕ) : Point d →ᵇ H
  /-- The total current in the next stage. -/
  current (s : ℕ) : Fin d → Point d → H
  /-- The share before that stage, its length and its cost. -/
  (share time cost : ℕ → ℝ)
  cloud_zero : cloud 0 = 0
  share_zero : share 0 = 1 / 4
  short : ∑ s ∈ range stages, time s < 1
  isStage : ∀ s < stages,
    IsStage (time s) (cost s) (share s) (share (s + 1)) (cloud s) (cloud (s + 1)) (current s)

namespace Schedule

variable (P : Schedule d H)

/-- The repulsion that pays for the pulls in the first `s` stages. -/
noncomputable def repulsion (s : ℕ) (x y : Point d) : ℝ := ∑ i ∈ range s,
  (pullSq (P.current i) x (P.cloud i y) / P.share i +
    pullSq (P.current i) x (P.cloud (i + 1) y) / P.share (i + 1)) / (2 * P.time i)

/-- Those stages need their fraction of the particles, and only a bounded number more. -/
theorem covers {s : ℕ} (le : s ≤ P.stages) (hε : 0 < ε) :
    ∃ M : ℝ, ∀ n ≥ 0, ∀ m : ℕ, n * ∑ i ∈ range s, P.time i + M ≤ m →
      Covers m n (P.share s) (P.cloud s) fun x y =>
        n * P.repulsion s x y + (∑ i ∈ range s, P.cost i + ε) := by
  induction s generalizing ε with
  | zero =>
    --> le : 0 ≤ P.stages
    --> ⊢ ∃ M, ∀ n ≥ 0, ∀ (m : ℕ), n * ∑ i ∈ range 0, P.time i + M ≤ ↑m → Covers m n (P.share 0) (P.cloud 0) fun x y => n * P.repulsion 0 x y + (∑ i ∈ range 0, P.cost i + ε)
    refine ⟨1, fun n hn m hm => ?_⟩
    --> n : ℝ;  hn : n ≥ 0;  m : ℕ;  hm : n * ∑ i ∈ range 0, P.time i + 1 ≤ ↑m
    have pos : 1 ≤ m := by simpa using hm
    simpa [P.cloud_zero, P.share_zero, repulsion] using
      (covers_zero (d := d) (H := H) pos hn).mono fun _ _ => hε.le
  | succ s ih =>
    --> ih : ∀ {ε : ℝ}, s ≤ P.stages → 0 < ε → ∃ M, ∀ n ≥ 0, ∀ (m : ℕ), n * ∑ i ∈ range s, P.time i + M ≤ ↑m → Covers m n (P.share s) (P.cloud s) fun x y => n * P.repulsion s x y + (∑ i ∈ range s, P.cost i + ε)
    --> le : s + 1 ≤ P.stages
    --> ⊢ ∃ M, ∀ n ≥ 0, ∀ (m : ℕ), n * ∑ i ∈ range (s + 1), P.time i + M ≤ ↑m → Covers m n (P.share (s + 1)) (P.cloud (s + 1)) fun x y => n * P.repulsion (s + 1) x y + (∑ i ∈ range (s + 1), P.cost i + ε)
    have stage := P.isStage s le
    --> stage : IsStage (P.time s) (P.cost s) (P.share s) (P.share (s + 1)) (P.cloud s) (P.cloud (s + 1)) (P.current s)
    have hτ := stage.time_pos
    --> hτ : 0 < P.time s
    obtain ⟨M, ih⟩ := ih (by omega) (half_pos hε)
    --> M : ℝ
    --> ih : ∀ n ≥ 0, ∀ (m : ℕ), … → Covers m n (P.share s) (P.cloud s) fun x y => n * P.repulsion s x y + (∑ i ∈ range s, P.cost i + ε / 2)
    obtain ⟨L, many⟩ := eventually_atTop.1 <| (tendsto_const_div_atTop_nhds_zero_nat
      (‖P.cloud (s + 1) - P.cloud s‖ ^ 2)).eventually_le_const (mul_pos hτ (half_pos hε))
    --> L : ℕ;  many : ∀ (b : ℕ), L ≤ b → ‖P.cloud (s + 1) - P.cloud s‖ ^ 2 / ↑b ≤ P.time s * (ε / 2)
    refine ⟨|M| + L + 2, fun n hn m hm => ?_⟩
    --> n : ℝ;  hn : n ≥ 0;  m : ℕ;  hm : n * ∑ i ∈ range (s + 1), P.time i + (|M| + ↑L + 2) ≤ ↑m
    have before : 0 ≤ n * ∑ i ∈ range s, P.time i :=
      mul_nonneg hn (sum_nonneg fun i _ => (P.isStage i (by grind)).time_pos.le)
    have steps := Nat.ceil_lt_add_one (a := n * P.time s + 1) (by positivity)
    --> steps : ↑⌈n * P.time s + 1⌉₊ < n * P.time s + 1 + 1
    rw [sum_range_succ] at hm
    --> hm : n * (∑ x ∈ range s, P.time x + P.time s) + (|M| + ↑L + 2) ≤ ↑m
    obtain ⟨l, rfl⟩ := Nat.exists_eq_add_of_le' (n := m) (m := ⌈n * P.time s + 1⌉₊) (by rify; /-> ⊢ ↑⌈n * P.time s + 1⌉₊ ≤ ↑m -/ grind)
    --> l : ℕ;  hm : n * (∑ x ∈ range s, P.time x + P.time s) + (|M| + ↑L + 2) ≤ ↑(l + ⌈n * P.time s + 1⌉₊)
    --> ⊢ Covers (l + ⌈n * P.time s + 1⌉₊) n (P.share (s + 1)) (P.cloud (s + 1)) …
    push_cast at hm
    --> hm : n * (∑ x ∈ range s, P.time x + P.time s) + (|M| + ↑L + 2) ≤ ↑l + ↑⌈n * P.time s + 1⌉₊
    convert stage.covers hn (Nat.le_ceil _) (fun i hi => many i (le_trans (by rify; grind) hi))
      (ih n hn l (by grind)) using 3
    --> x✝¹ x✝ : Point d
    --> ⊢ n * P.repulsion (s + 1) x✝¹ x✝ + (∑ i ∈ range (s + 1), P.cost i + ε) = n * P.repulsion s x✝¹ x✝ + (∑ i ∈ range s, P.cost i + ε / 2) + n * ((pullSq (P.current s) x✝¹ ((P.cloud s) x✝) / P.share s + pullSq (P.current s) x✝¹ ((P.cloud (s + 1)) x✝) / P.share (s + 1)) / (2 * P.time s)) + P.cost s + ε / 2
    simp only [repulsion, sum_range_succ]
    ring

/-- **The inequality.** Let many particles repel by the overlap of their clouds, less any background
`z`, and by the schedule's repulsion. Then the energy of each is at least minus half the cost. -/
theorem cannotBind (hε : 0 < ε) : ∀ᶠ m : ℕ in atTop, ∀ z, CannotBind fun x : Config d (m + 1) =>
    pairSum (fun x y => ⟪P.cloud P.stages x - z, P.cloud P.stages y - z⟫) x +
      pairSum (P.repulsion P.stages) x + (m + 1) * (∑ s ∈ range P.stages, P.cost s + ε) := by
  obtain ⟨M, covers⟩ := P.covers le_rfl hε
  --> M : ℝ
  --> covers : ∀ n ≥ 0, ∀ (m : ℕ), n * ∑ i ∈ range P.stages, P.time i + M ≤ ↑m → Covers m n (P.share P.stages) (P.cloud P.stages) fun x y => n * P.repulsion P.stages x y + (∑ i ∈ range P.stages, P.cost i + ε)
  filter_upwards [(tendsto_natCast_atTop_atTop.atTop_mul_const
    (sub_pos.2 P.short)).eventually_ge_atTop M] with m large z
  --> m : ℕ;  large : M ≤ ↑m * (1 - ∑ s ∈ range P.stages, P.time s);  z : H
  obtain ⟨pos, h⟩ := (covers m m.cast_nonneg m (by linarith)).harmless z 0 fun _ => contDiff_const
  --> pos : 0 < m
  --> h : CannotBind fun x => pairSum (fun x y => fieldCost (P.share P.stages) 0 x + ↑m * ⟪(P.cloud P.stages) x - z, (P.cloud P.stages) y - z⟫ + (↑m * P.repulsion P.stages x y + (∑ i ∈ range P.stages, P.cost i + ε))) x / ↑m
  convert h using 2
  --> x✝ : Config d (m + 1)
  --> ⊢ pairSum … x✝ + pairSum (P.repulsion P.stages) x✝ + … = pairSum (fun x y => fieldCost (P.share P.stages) 0 x + ↑m * ⟪(P.cloud P.stages) x - z, (P.cloud P.stages) y - z⟫ + (↑m * P.repulsion P.stages x y + (∑ i ∈ range P.stages, P.cost i + ε))) x✝ / ↑m
  simp [fieldCost, divergence, pairSum_add, pairSum_const_mul, pairSum_left]
  --> ⊢ … = (↑m * pairSum (fun x y => …) x✝ + (↑m * pairSum (P.repulsion P.stages) x✝ + (↑m * ((↑m + 1) * ∑ s ∈ range P.stages, P.cost s) + ↑m * ((↑m + 1) * ε)))) / ↑m
  field

end Schedule

end Jellium.Reveal

end Reveal.Schedule

section Reveal.Gas

/-! # A schedule bounds the energy of a gas

We cut the interaction into three parts. One is the overlap of two clouds, and the background just
sets the vector `z` for it. Another pays for the schedule's repulsion, and for that the background
is at worst a constant potential. The rest must be of positive type, and costs its self-energy.
We never need to know that the particles stay inside the background. -/

open Filter Finset MeasureTheory Real Topology
open scoped RealInnerProductSpace BoundedContinuousFunction

namespace Jellium.Reveal

variable {d m N : ℕ} {H : Type*} [NormedAddCommGroup H] [InnerProductSpace ℝ H] {α : Point d →ᵇ H}
  {e : Fin d → Point d} {v f g w : Point d → ℝ} {b ε : ℝ}

/-- This is `EnergyAtLeast` for any interaction `v`, and for particles of any statistics. -/
def GasAtLeast (v : Point d → ℝ) (e : Fin d → Point d) (b : ℝ) : Prop :=
  ∀ᶠ n : ℕ in atTop, ∀ ψ : Config d (n ^ d) → ℝ, ContDiff ℝ 1 ψ → HasCompactSupport ψ →
    ∫ x, ψ x ^ 2 = 1 → n ^ d * b ≤ meanEnergy (jelliumEnergy v (backgroundCharge e n)) ψ

theorem GasAtLeast.energyAtLeast (h : GasAtLeast coulombKernel e b) (he : 0 < cellVolume e)
    {up : ℕ → ℕ} : EnergyAtLeast e up b := Eventually.mono h fun n h ψ hψ =>
  coulombEnergy_eq_jelliumEnergy he n ▸ h ψ (hψ.1.of_le (by simp)) hψ.2.1 hψ.2.2.2

/-! ## The background -/

theorem pairSum_sub (even : w.Even) (x : Config d N) :
    pairSum (fun x y => w (x - y)) x = 2 * pairEnergy w x := by
  simp [pairSum, sum_sum_eq_pairEnergy even]

theorem even_of_overlap (overlap : ∀ x y, ⟪α x, α y⟫ = f (x - y)) : f.Even := fun r => by
  --> ⊢ f (-r) = f r
  simpa [overlap] using real_inner_comm (α r) (α 0)

theorem continuous_of_overlap (overlap : ∀ x y, ⟪α x, α y⟫ = f (x - y)) : Continuous f := by
  simpa [overlap] using show Continuous fun r => ⟪α r, α 0⟫ by fun_prop

/-- We take `z` to be the background's cloud, for each partner. That leaves a small error. -/
theorem pairSum_overlap [CompleteSpace H] (overlap : ∀ x y, ⟪α x, α y⟫ = f (x - y)) (pos : 0 < m)
    (ν : Measure (Point d)) [IsFiniteMeasure ν] : ∃ z, ∀ x : Config d (m + 1),
      pairSum (fun x y => ⟪α x - z, α y - z⟫) x =
        2 * jelliumEnergy f ν x + mutualEnergy f ν ν / m := by
  have int : Integrable α ν := .of_bound (by fun_prop) _ (.of_forall α.norm_coe_le_norm)
  refine ⟨(m : ℝ)⁻¹ • ∫ y, α y ∂ν, fun x => ?_⟩
  --> x : Config d (m + 1)
  --> ⊢ pairSum (fun x y => ⟪α x - (↑m)⁻¹ • ∫ (y : Point d), α y ∂ν, α y - (↑m)⁻¹ • ∫ (y : Point d), α y ∂ν⟫) x = …
  rw [jelliumEnergy, mul_add, mul_sub, ← pairSum_sub (even_of_overlap overlap)]
  --> ⊢ … = pairSum (fun x y => f (x - y)) x - 2 * ∑ i, chargePotential f ν (x i) + 2 * (mutualEnergy f ν ν / 2) + mutualEnergy f ν ν / ↑m
  simp only [mutualEnergy, chargePotential, ← overlap, integral_inner int, pairSum, inner_sub_left,
    inner_sub_right, real_inner_smul_left, real_inner_smul_right, real_inner_comm (∫ y, α y ∂ν)]
  simp [← mul_sum]
  field

/-- That error vanishes if distant clouds don't overlap. -/
theorem eventually_mutualEnergy_le [NeZero d] (he : 0 < cellVolume e) (hf : Continuous f)
    (decay : Tendsto f (cocompact _) (𝓝 0)) (hε : 0 < ε) : ∀ᶠ n : ℕ in atTop,
      mutualEnergy f (backgroundCharge e n) (backgroundCharge e n) ≤ (n ^ d : ℕ) ^ 2 * ε := by
  let near r := max (f r - ε / 2) 0
  have int : Integrable near := Continuous.integrable_of_hasCompactSupport (by fun_prop) <| by
    --> ⊢ HasCompactSupport near
    rw [hasCompactSupport_iff_eventuallyEq, coclosedCompact_eq_cocompact]
    --> ⊢ near =ᶠ[cocompact (Point d)] 0
    exact (decay.eventually_le_const (half_pos hε)).mono fun r => by simp [near]
  filter_upwards [(tendsto_pow_atTop (NeZero.ne d)).eventually <|
    (tendsto_natCast_atTop_atTop.atTop_mul_const (half_pos hε)).eventually_ge_atTop
      ((cellVolume e)⁻¹ * ∫ r, |near r|)] with n large
  --> n : ℕ;  large : (cellVolume e)⁻¹ * ∫ (r : Point d), |near r| ≤ ↑(n ^ d) * (ε / 2)
  have compact := isCompact_container e n
  --> compact : IsCompact (container e n)
  have total (c : ℝ) : ∫ _, c ∂backgroundCharge e n = (n ^ d : ℕ) * c := by
    simp [↓integral_uniformCharge, he.le, volume_container he, field]
  --> total : ∀ (c : ℝ), ∫ (x : Point d), c ∂backgroundCharge e n = ↑(n ^ d) * c
  have potential (r) : chargePotential f (backgroundCharge e n) r ≤ (n ^ d : ℕ) * ε := by
    have moved {w : Point d → ℝ} (hw : LocallyIntegrable w volume) :=
      integrable_comp_sub_uniformCharge (ρ := (cellVolume e)⁻¹) hw compact r
    --> moved : ∀ {w : Point d → ℝ}, LocallyIntegrable w volume → Integrable (fun y => w (r - y)) (uniformCharge (cellVolume e)⁻¹ (container e n))
    have := (integral_mono ((moved hf.locallyIntegrable).sub' (integrable_const (ε / 2)))
      (moved int.locallyIntegrable) fun _ => le_max_left ..).trans
      (le_of_abs_le (abs_chargePotential_le (by positivity) int _ r))
    --> this : ∫ (x : Point d), f (r - x) - ε / 2 ∂uniformCharge (cellVolume e)⁻¹ (container e n) ≤ (cellVolume e)⁻¹ * ∫ (u : Point d), |near u|
    rw [integral_sub (moved hf.locallyIntegrable) (integrable_const _), total] at this
    --> this : ∫ (a : Point d), f (r - a) ∂… - ↑(n ^ d) * (ε / 2) ≤ …
    rw [chargePotential]
    --> ⊢ ∫ (y : Point d), f (r - y) ∂backgroundCharge e n ≤ ↑(n ^ d) * ε
    linarith
  rw [sq, mul_assoc, ← total]
  --> ⊢ … ≤ ∫ (x : Point d), ↑(n ^ d) * ε ∂backgroundCharge e n
  exact integral_mono (integrable_chargePotential hf.locallyIntegrable compact)
    (integrable_const _) potential

/-- For a repulsive and integrable kernel, the background takes at most half its mean potential. -/
theorem eventually_pairEnergy_le (he : 0 < cellVolume e) (hw : Integrable w)
    (nonneg : ∀ᵐ r, 0 ≤ w r) (hε : 0 < ε) : ∀ᶠ n : ℕ in atTop, ∀ x : Config d (n ^ d),
      pairEnergy w x ≤
        jelliumEnergy w (backgroundCharge e n) x + n ^ d * ((∫ r, w r) / cellVolume e + ε) / 2 := by
  filter_upwards [eventually_abs_mutualEnergy_sub_le he hw hε] with n bulk x
  --> n : ℕ
  --> bulk : |mutualEnergy w (backgroundCharge e n) (backgroundCharge e n) - ↑n ^ d * ((cellVolume e)⁻¹ * ∫ (u : Point d), w u)| ≤ ε * ↑n ^ d
  --> x : Config d (n ^ d)
  grw [jelliumEnergy, sum_le_sum fun i _ =>
    le_of_abs_le (abs_chargePotential_le (by positivity) hw (container e n) (x i)),
    integral_congr_ae (nonneg.mono fun _ => abs_of_nonneg)]
  --> ⊢ pairEnergy w x ≤ (pairEnergy w x - ∑ i, (cellVolume e)⁻¹ * ∫ (a : Point d), w a) + mutualEnergy w (backgroundCharge e n) (backgroundCharge e n) / 2 + …
  simp only [Fin.sum_const, nsmul_eq_mul, Nat.cast_pow]
  --> ⊢ pairEnergy w x ≤ pairEnergy w x - ↑n ^ d * ((cellVolume e)⁻¹ * ∫ (a : Point d), w a) + … + ↑n ^ d * ((∫ (a : Point d), w a) / cellVolume e + ε) / 2
  linear_combination (abs_le.1 bulk).1 / 2

/-! ## The bound -/

namespace Schedule

variable (P : Schedule d H)

theorem repulsion_nonneg (x y : Point d) : 0 ≤ P.repulsion P.stages x y := by
  refine sum_nonneg fun s mem => ?_
  --> s : ℕ;  mem : s ∈ range P.stages
  --> ⊢ 0 ≤ (pullSq (P.current s) x ((P.cloud s) y) / P.share s + pullSq (P.current s) x ((P.cloud (s + 1)) y) / P.share (s + 1)) / (2 * P.time s)
  obtain ⟨_, _, -⟩ := P.isStage s (mem_range.1 mem)
  --> time_pos✝ : 0 < P.time s;  share_pos✝ : 0 < P.share (s + 1)
  --> pays✝ : ∀ (x : Point d) (v : Fin d → ℝ), ‖source (⇑(P.cloud (s + 1) - P.cloud s)) (P.current s) x v‖ ^ 2 ≤ P.time s * (P.cost s + (P.share s - P.share (s + 1)) * ∑ k, v k ^ 2)
  have : 0 < P.share s := by
    obtain _ | s := s
    --> mem : 0 ∈ range P.stages;  time_pos✝ : 0 < P.time 0;  share_pos✝ : 0 < P.share (0 + 1)
    --> pays✝ : ∀ (x : Point d) (v : Fin d → ℝ), ‖source (⇑(P.cloud (0 + 1) - P.cloud 0)) (P.current 0) x v‖ ^ 2 ≤ P.time 0 * (P.cost 0 + (P.share 0 - P.share (0 + 1)) * ∑ k, v k ^ 2)
    --> ⊢ 0 < P.share 0
    exacts [by simp [P.share_zero], (P.isStage s (by grind)).share_pos]
  positivity

/-- The interaction `v` is large enough for the schedule. Its parts are `f`, `w` and `g`. -/
structure Fits (v f w g : Point d → ℝ) : Prop where
  even : v.Even
  split : ∀ r ≠ 0, v r = f r + w r + g r
  overlap : ∀ x y, ⟪P.cloud P.stages x, P.cloud P.stages y⟫ = f (x - y)
  decay : Tendsto f (cocompact _) (𝓝 0)
  pays : ∀ x y, x ≠ y → P.repulsion P.stages x y ≤ w (x - y)
  integrable : Integrable w
  positive : IsPositiveType g

variable {P} in
theorem Fits.pairSum_le (h : P.Fits v f w g) {x : Config d N} (hx : x.Injective) :
    pairSum (P.repulsion P.stages) x ≤ 2 * pairEnergy w x := by
  have even : w.Even := fun r => by
    --> r : Point d  ⊢ w (-r) = w r
    rcases eq_or_ne r 0 with rfl | hr
    --> ⊢ w (-0) = w 0
    · rw [neg_zero]
    --> hr : r ≠ 0
    linarith [h.split r hr, h.split (-r) (neg_ne_zero.2 hr), h.even r, even_of_overlap h.overlap r,
      h.positive.choose_spec.1.even r]
  exact pairSum_sub even x ▸ pairSum_mono fun i j ne => h.pays _ _ (hx.ne ne.symm)

variable [CompleteSpace H]

/-- The inequality, with a background of any shape. -/
theorem cannotBind_jellium (overlap : ∀ x y, ⟪P.cloud P.stages x, P.cloud P.stages y⟫ = f (x - y))
    (hε : 0 < ε) : ∀ᶠ N : ℕ in atTop, ∀ ν, IsFiniteMeasure ν → mutualEnergy f ν ν ≤ N ^ 2 * ε →
      CannotBind fun x : Config d N => 2 * jelliumEnergy f ν x + pairSum (P.repulsion P.stages) x +
        N * (∑ s ∈ range P.stages, P.cost s + 3 * ε) := by
  rw [← map_add_atTop_eq_nat 1, eventually_map]
  --> ⊢ ∀ᶠ (a : ℕ) in atTop, ∀ (ν : Measure (Point d)), IsFiniteMeasure ν → mutualEnergy f ν ν ≤ ↑(a + 1) ^ 2 * ε → CannotBind fun x => … + ↑(a + 1) * …
  filter_upwards [P.cannotBind hε, eventually_gt_atTop 0] with m h pos ν _ small
  --> m : ℕ
  --> h : ∀ (z : H), CannotBind fun x => pairSum (fun x y => ⟪(P.cloud P.stages) x - z, (P.cloud P.stages) y - z⟫) x + pairSum (P.repulsion P.stages) x + (↑m + 1) * (∑ s ∈ range P.stages, P.cost s + ε)
  --> pos : 0 < m;  ν : Measure (Point d);  a✝ : IsFiniteMeasure ν
  --> small : mutualEnergy f ν ν ≤ ↑(m + 1) ^ 2 * ε  ⊢ CannotBind fun x => … + ↑(m + 1) * …
  obtain ⟨z, eq⟩ := pairSum_overlap overlap pos ν
  --> z : H
  --> eq : ∀ (x : Config d (m + 1)), pairSum (fun x y => ⟪(P.cloud P.stages) x - z, (P.cloud P.stages) y - z⟫) x = 2 * jelliumEnergy f ν x + mutualEnergy f ν ν / ↑m
  have error : 0 ≤ (m + 1 : ℕ) * (2 * ε) - mutualEnergy f ν ν / m := by
    grw [small, sub_nonneg]
    --> ⊢ ↑(m + 1) ^ 2 * ε / ↑m ≤ ↑(m + 1) * (2 * ε)
    field_simp
    --> ⊢ ↑(m + 1) ≤ ↑m * 2
    norm_cast
    --> ⊢ m + 1 ≤ m * 2
    omega
  convert (h z).mono (fun _ => le_add_of_nonneg_right error) ((h z).continuous.add_const _) using 2
  --> x✝ : Config d (m + 1)
  --> ⊢ 2 * jelliumEnergy f ν x✝ + pairSum (P.repulsion P.stages) x✝ + … = pairSum (fun x y => ⟪(P.cloud P.stages) x - z, (P.cloud P.stages) y - z⟫) x✝ + pairSum (P.repulsion P.stages) x✝ + (↑m + 1) * (∑ s ∈ range P.stages, P.cost s + ε) + (↑(m + 1) * (2 * ε) - mutualEnergy f ν ν / ↑m)
  push_cast [eq]
  --> ⊢ … + (↑m + 1) * … = 2 * jelliumEnergy f ν x✝ + mutualEnergy f ν ν / ↑m + pairSum (P.repulsion P.stages) x✝ + … + ((↑m + 1) * (2 * ε) - mutualEnergy f ν ν / ↑m)
  ring

variable {P} in
/-- **The lower bound**, for any interaction, in any dimension, and for any statistics. -/
theorem Fits.gasAtLeast [NeZero d] (h : P.Fits v f w g) (he : 0 < cellVolume e)
    (hb : b < -(∑ s ∈ range P.stages, P.cost s + (∫ r, w r) / cellVolume e + g 0) / 2) :
    GasAtLeast v e b := by
  obtain ⟨ε, hε, hb⟩ := exists_pos_mul_lt (sub_pos.2 hb) 2
  --> ε : ℝ;  hε : 0 < ε
  --> hb : 2 * ε < -(∑ s ∈ range P.stages, P.cost s + (∫ (r : Point d), w r) / cellVolume e + g 0) / 2 - b
  have hf : LocallyIntegrable f := (continuous_of_overlap h.overlap).locallyIntegrable
  have hw := h.integrable.locallyIntegrable
  --> hw : LocallyIntegrable w volume
  have hg := h.positive.locallyIntegrable
  --> hg : LocallyIntegrable g volume
  have hv : LocallyIntegrable v :=
    ((hf.add hw).add hg).congr ((volume.ae_ne 0).mono fun r hr => (h.split r hr).symm)
  have nonneg : ∀ᵐ r, 0 ≤ w r := (volume.ae_ne 0).mono fun r hr => by
    --> r : Point d;  hr : r ≠ 0  ⊢ 0 ≤ w r
    simpa using (P.repulsion_nonneg r 0).trans (h.pays r 0 hr)
  filter_upwards [eventually_pairEnergy_le he h.integrable nonneg hε,
    eventually_mutualEnergy_le he (continuous_of_overlap h.overlap) h.decay hε,
    (tendsto_pow_atTop (NeZero.ne d)).eventually (P.cannotBind_jellium h.overlap hε)]
    with n pairs small clouds ψ
  --> n : ℕ
  --> pairs : ∀ (x : Config d (n ^ d)), pairEnergy w x ≤ jelliumEnergy w (backgroundCharge e n) x + ↑n ^ d * ((∫ (r : Point d), w r) / cellVolume e + ε) / 2
  --> small : mutualEnergy f (backgroundCharge e n) (backgroundCharge e n) ≤ ↑(n ^ d) ^ 2 * ε
  --> clouds : ∀ (ν : Measure (Point d)), IsFiniteMeasure ν → mutualEnergy f ν ν ≤ ↑(n ^ d) ^ 2 * ε → CannotBind fun x => 2 * jelliumEnergy f ν x + pairSum (P.repulsion P.stages) x + ↑(n ^ d) * (∑ s ∈ range P.stages, P.cost s + 3 * ε)
  --> ψ : Config d (n ^ d) → ℝ
  --> ⊢ ContDiff ℝ 1 ψ → HasCompactSupport ψ → ∫ (x : Config d (n ^ d)), ψ x ^ 2 = 1 → ↑n ^ d * b ≤ meanEnergy (jelliumEnergy v (backgroundCharge e n)) ψ
  have compact := isCompact_container e n
  --> compact : IsCompact (container e n)
  refine (clouds _ inferInstance small).le_meanEnergy (locallyIntegrable_jelliumEnergy hv compact)
    (ae_injective_config.mono fun x hx => ?_)
  --> x : Config d (n ^ d);  hx : Function.Injective x
  --> ⊢ (2 * jelliumEnergy f (backgroundCharge e n) x + pairSum (P.repulsion P.stages) x + ↑(n ^ d) * (∑ s ∈ range P.stages, P.cost s + 3 * ε)) / 2 + ↑n ^ d * b ≤ jelliumEnergy v (backgroundCharge e n) x
  grw [jelliumEnergy_eq_add h.split (hf.add hw) hg compact hx,
    jelliumEnergy_eq_add (fun _ _ => rfl) hf hw compact hx, h.pairSum_le hx, pairs,
    ← h.positive.le_jelliumEnergy (backgroundCharge e n), Nat.cast_pow]
  --> ⊢ (… + 2 * (jelliumEnergy w (backgroundCharge e n) x + ↑n ^ d * ((∫ (r : Point d), w r) / cellVolume e + ε) / 2) + ↑n ^ d * …) / 2 + ↑n ^ d * b ≤ jelliumEnergy f (uniformCharge (cellVolume e)⁻¹ (container e n)) x + jelliumEnergy w (uniformCharge (cellVolume e)⁻¹ (container e n)) x + -(↑n ^ d * g 0 / 2)
  linear_combination n ^ d * hb.le

/-- **The bound for `1 / r`.** We drop the longest waves by Ewald's split. Of what is left, the
kernel `u` must exceed the overlap in Fourier space, and leave room for the repulsion. -/
theorem gasAtLeast_coulomb {u : Point d → ℝ} {a : ℝ} (hd : 2 ≤ d) (he : 0 < cellVolume e)
    (ha : 0 < a) (overlap : ∀ x y, ⟪P.cloud P.stages x, P.cloud P.stages y⟫ = f (x - y))
    (decay : Tendsto f (cocompact _) (𝓝 0)) (hu : Integrable u) (waves : IsPositiveType (u - f))
    (pairs : ∀ x y, x ≠ y → P.repulsion P.stages x y ≤ ewaldShort a (x - y) - u (x - y))
    (hb : b < -(∑ s ∈ range P.stages, P.cost s + (2 / (d - 1 : ℕ) * (√π / a) ^ (d - 1) - ∫ r, u r) /
      cellVolume e + (2 / √π * a + (u 0 - f 0))) / 2) : GasAtLeast coulombKernel e b := by
  have : NeZero d := .of_gt hd
  obtain ⟨_, spectrum, nonneg⟩ := waves
  --> spectrum : HasSpectrum (u - f) w✝;  nonneg : ∀ᵐ (k : Point d), 0 ≤ w✝ k
  obtain ⟨_, long, long_nonneg⟩ := isPositiveType_coulombBand (d := d) le_rfl a
  --> spectrum : HasSpectrum (u - f) w✝¹;  nonneg : ∀ᵐ (k : Point d), 0 ≤ w✝¹ k
  --> long : HasSpectrum (coulombBand (Set.Ioc 0 a)) w✝;  long_nonneg : ∀ᵐ (k : Point d), 0 ≤ w✝ k
  have fits : P.Fits coulombKernel f (ewaldShort a - u) (ewaldLong a + (u - f)) :=
    ⟨fun r => by simp [coulombKernel], fun r hr => by simp [coulombKernel_eq_ewald ha.le hr]; /-> r : Point d;  hr : r ≠ 0  ⊢ ewaldLong a r + ewaldShort a r = f r + (ewaldShort a r - u r) + (ewaldLong a r + (u r - f r)) -/ ring,
      overlap, decay, pairs, (integrable_ewaldShort hd ha).sub hu, _, long.add spectrum,
      by filter_upwards [long_nonneg, nonneg] with _ using add_nonneg⟩
  apply fits.gasAtLeast he
  --> ⊢ b < -(∑ s ∈ range P.stages, P.cost s + (∫ (r : Point d), (ewaldShort a - u) r) / cellVolume e + (ewaldLong a + (u - f)) 0) / 2
  simpa only [Pi.sub_apply, Pi.add_apply, integral_sub (integrable_ewaldShort hd ha) hu,
    integral_ewaldShort hd ha, coulombBand_Ioc_zero ha.le, sub_zero] using hb

end Schedule

end Jellium.Reveal

end Reveal.Gas

section Reveal.Waves

/-! # Moving a function, in Fourier space

This section has no physics. To move a function by `x`, we multiply its spectrum by a phase. The
result depends continuously on `x` in the mean square, and smoothly if the spectrum decays. -/

open Complex Filter Finset MeasureTheory Topology
open scoped RealInnerProductSpace

namespace Jellium.Reveal

variable {d : ℕ} {f g : Point d → ℂ} (k x y : Point d)

/-- The Hilbert space of spectra. We use only the real part of its inner product. -/
abbrev Waves (d : ℕ) : Type := Lp ℂ 2 (volume : Measure (Point d))

theorem Waves.inner_eq {u v : Waves d} (hu : u =ᵐ[volume] f) (hv : v =ᵐ[volume] g) :
    ⟪u, v⟫ = ∫ k, ⟪f k, g k⟫ := by
  rw [L2.inner_def]
  --> ⊢ ∫ (a : Point d), ⟪↑↑u a, ↑↑v a⟫ = ∫ (k : Point d), ⟪f k, g k⟫
  exact integral_congr_ae (by filter_upwards [hu, hv] with k hu hv; /-> k : Point d;  hu : ↑↑u k = f k;  hv : ↑↑v k = g k  ⊢ ⟪↑↑u k, ↑↑v k⟫ = ⟪f k, g k⟫ -/ rw [hu, hv])

theorem Waves.norm_eq {u : Waves d} (hu : u =ᵐ[volume] f) : ‖u‖ = √(∫ k, ‖f k‖ ^ 2) := by
  rw [norm_eq_sqrt_real_inner, inner_eq hu hu]
  --> ⊢ √(∫ (k : Point d), ⟪f k, f k⟫) = √(∫ (k : Point d), ‖f k‖ ^ 2)
  simp

/-- Dominated convergence, in the mean square. -/
theorem Waves.tendsto_norm {u : Point d → Waves d} {F : Point d → Point d → ℂ} {B : Point d → ℝ}
    (eq : ∀ y, u y =ᵐ[volume] F y) (hB : MemLp B 2) (le : ∀ y k, ‖F y k‖ ≤ B k)
    (lim : ∀ k, Tendsto (‖F · k‖) (𝓝 x) (𝓝 0)) : Tendsto (‖u ·‖) (𝓝 x) (𝓝 0) := by
  have := tendsto_integral_filter_of_dominated_convergence (F := fun y k => ‖F y k‖ ^ 2) _
    (.of_forall fun y => ((Lp.aestronglyMeasurable _).congr (eq y)).norm.pow 2)
    (.of_forall fun y => .of_forall fun k => by grw [norm_pow, norm_norm, le]) hB.integrable_sq
    (.of_forall fun k => (lim k).pow 2)
  --> this : Tendsto (fun n => ∫ (a : Point d), ‖F n a‖ ^ 2) (𝓝 x) (𝓝 (∫ (a : Point d), 0 ^ 2))
  simpa [norm_eq (eq _)] using this.sqrt

/-- The plane wave `k`, at the point `x`. -/
noncomputable abbrev phase : ℂ := exp (⟪k, x⟫ * I)

theorem norm_phase_sub_le : ‖phase k y - phase k x‖ ≤ ‖k‖ * ‖y - x‖ := by
  grw [show phase k y - phase k x = phase k x * (exp (I * ⟪k, y - x⟫) - 1) by
    simp [phase, mul_sub, ← exp_add, inner_sub_right, mul_comm], norm_mul,
    Real.norm_exp_I_mul_ofReal_sub_one_le, norm_inner_le_norm, norm_exp_ofReal_mul_I, one_mul]

open Classical in
/-- The function with the spectrum `f`, moved by `x`. -/
noncomputable def place (f : Point d → ℂ) (x : Point d) : Waves d :=
  if h : MemLp (fun k => phase k x * f k) 2 then h.toLp else 0

theorem coeFn_place (hf : MemLp f 2) : place f x =ᵐ[volume] fun k => phase k x * f k := by
  have := hf.aestronglyMeasurable
  --> this : AEStronglyMeasurable f volume
  have moved : MemLp (fun k => phase k x * f k) 2 := hf.of_le (by fun_prop) (by simp)
  simpa [place, moved] using moved.coeFn_toLp

theorem continuous_place (hf : MemLp f 2) : Continuous (place f) := by
  refine continuous_iff_continuousAt.2 fun x => tendsto_iff_norm_sub_tendsto_zero.2 ?_
  --> x : Point d  ⊢ Tendsto (fun e => ‖place f e - place f x‖) (𝓝 x) (𝓝 0)
  refine Waves.tendsto_norm x (F := fun y k => phase k y * f k - phase k x * f k)
    (fun y => (Lp.coeFn_sub ..).trans ((coeFn_place y hf).sub (coeFn_place x hf)))
    (hf.norm.add hf.norm) (fun y k => (norm_sub_le ..).trans (by simp)) fun k => ?_
  --> k : Point d  ⊢ Tendsto (fun x_1 => ‖phase k x_1 * f k - phase k x * f k‖) (𝓝 x) (𝓝 0)
  exact Continuous.tendsto' (by fun_prop) _ _ (by simp)

/-- The spectrum of the derivative along axis `i`. -/
noncomputable abbrev tilt (i : Fin d) (f : Point d → ℂ) (k : Point d) : ℂ := k i * I * f k

theorem memLp_tilt (hf : AEStronglyMeasurable f) (decay : MemLp (fun k => ‖k‖ * ‖f k‖) 2)
    (i : Fin d) : MemLp (tilt i f) 2 :=
  decay.of_le (by fun_prop) <| .of_forall fun k => by
    --> ⊢ ‖tilt i f k‖ ≤ ‖‖k‖ * ‖f k‖‖
    simpa using mul_le_mul_of_nonneg_right (PiLp.norm_apply_le k i) (norm_nonneg (f k))

theorem coeFn_sum_tilt (hf : ∀ i, MemLp (tilt i f) 2) (v : Point d) :
    ⇑(∑ i, v i • place (tilt i f) x) =ᵐ[volume] fun k => phase k x * (⟪k, v⟫ * I) * f k := by
  filter_upwards [Lp.coeFn_fun_finsetSum univ fun i => v i • place (tilt i f) x,
    ae_all_iff.2 fun i => (Lp.coeFn_smul ..).trans ((coeFn_place x (hf i)).const_smul (v i))]
    with k sum each
  --> k : Point d
  --> sum : ↑↑(∑ i, v.ofLp i • place (tilt i f) x) k = ∑ i, ↑↑(v.ofLp i • place (tilt i f) x) k
  --> each : ∀ (i : Fin d), ↑↑(v.ofLp i • place (tilt i f) x) k = (v.ofLp i • fun k => phase k x * tilt i f k) k
  --> ⊢ ↑↑(∑ i, v.ofLp i • place (tilt i f) x) k = phase k x * (↑⟪k, v⟫ * I) * f k
  simp only [sum, each, PiLp.inner_apply k v, ofReal_sum, sum_mul, mul_sum]
  --> ⊢ ∑ x_1, (v.ofLp x_1 • fun k => phase k x * tilt x_1 f k) k = ∑ i, phase k x * (↑⟪k.ofLp i, v.ofLp i⟫ * I) * f k
  exact sum_congr rfl fun i _ => by simp; /-> i : Fin d;  x✝ : i ∈ univ  ⊢ ↑(v.ofLp i) * (phase k x * tilt i f k) = phase k x * (↑(v.ofLp i) * ↑(k.ofLp i) * I) * f k -/ ring

section Smooth

variable (hf : MemLp f 2) (decay : MemLp (fun k => ‖k‖ * ‖f k‖) 2)

include hf decay

/-- We may differentiate the phase of each wave. -/
theorem hasFDerivAt_place : HasFDerivAt (place f)
    (∑ i, (EuclideanSpace.proj (𝕜 := ℝ) i).smulRight (place (tilt i f) x)) x := by
  have tilts := memLp_tilt hf.aestronglyMeasurable decay
  --> tilts : ∀ (i : Fin d), MemLp (tilt i f) 2 volume
  suffices Tendsto (fun y => ‖‖y - x‖⁻¹ • (place f y - place f x -
      ∑ i, (y - x) i • place (tilt i f) x)‖) (𝓝 x) (𝓝 0) by
    --> this : Tendsto (fun y => ‖‖y - x‖⁻¹ • (place f y - place f x - ∑ i, (y - x).ofLp i • place (tilt i f) x)‖) (𝓝 x) (𝓝 0)
    simpa [hasFDerivAt_iff_tendsto, norm_smul, -map_sub] using this
  refine Waves.tendsto_norm x
    (F := fun y k => ‖y - x‖⁻¹ • ((phase k y - phase k x - phase k x * (⟪k, y - x⟫ * I)) * f k))
    (fun y => ?_) (decay.const_mul 2) (fun y k => ?_) fun k => ?_
  --> y : Point d
  --> ⊢ ↑↑(‖y - x‖⁻¹ • …) =ᵐ[volume] fun k => ‖y - x‖⁻¹ • ((phase k y - phase k x - phase k x * (↑⟪k, y - x⟫ * I)) * f k)
  · simp only [sub_mul]
    --> ⊢ ↑↑(‖y - x‖⁻¹ • (place f y - place f x - ∑ x_1, (y - x).ofLp x_1 • place (tilt x_1 f) x)) =ᵐ[volume] fun k => ‖y - x‖⁻¹ • (phase k y * f k - phase k x * f k - phase k x * (↑⟪k, y - x⟫ * I) * f k)
    exact (Lp.coeFn_smul ..).trans <| .const_smul ((Lp.coeFn_sub ..).trans <| .sub
      ((Lp.coeFn_sub ..).trans ((coeFn_place y hf).sub (coeFn_place x hf)))
      (coeFn_sum_tilt x tilts _)) _
  --> y k : Point d
  --> ⊢ ‖‖y - x‖⁻¹ • ((phase k y - phase k x - phase k x * (↑⟪k, y - x⟫ * I)) * f k)‖ ≤ 2 * (‖k‖ * ‖f k‖)
  · rw [norm_smul, norm_inv, norm_norm]
    --> ⊢ ‖y - x‖⁻¹ * ‖(phase k y - phase k x - phase k x * (↑⟪k, y - x⟫ * I)) * f k‖ ≤ 2 * (‖k‖ * ‖f k‖)
    refine inv_mul_le_of_le_mul₀ (norm_nonneg _) (by positivity) ?_
    --> ⊢ ‖(phase k y - phase k x - phase k x * (↑⟪k, y - x⟫ * I)) * f k‖ ≤ ‖y - x‖ * (2 * (‖k‖ * ‖f k‖))
    grw [norm_mul, norm_sub_le (_ - _), norm_phase_sub_le, norm_mul, norm_mul, norm_real,
      norm_inner_le_norm, norm_exp_ofReal_mul_I, norm_I]
    --> ⊢ (‖k‖ * ‖y - x‖ + 1 * (‖k‖ * ‖y - x‖ * 1)) * ‖f k‖ ≤ ‖y - x‖ * (2 * (‖k‖ * ‖f k‖))
    linarith
  --> k : Point d
  --> ⊢ Tendsto (fun x_1 => ‖‖x_1 - x‖⁻¹ • ((phase k x_1 - phase k x - phase k x * (↑⟪k, x_1 - x⟫ * I)) * f k)‖) (𝓝 x) (𝓝 0)
  · have deriv := (((ofRealCLM ∘L innerSL ℝ k).hasFDerivAt (x := x)).mul_const I).cexp
    --> deriv : HasFDerivAt (fun x => cexp ((ofRealCLM ∘SL (innerSL ℝ) k) x * I)) (cexp ((ofRealCLM ∘SL (innerSL ℝ) k) x * I) • I • ofRealCLM ∘SL (innerSL ℝ) k) x
    simpa [phase, mul_assoc, mul_comm I, -map_sub] using
      (hasFDerivAt_iff_tendsto.1 deriv).mul_const ‖f k‖

theorem fderiv_place (i : Fin d) : fderiv ℝ (place f) x (axis i) = place (tilt i f) x := by
  simp [(hasFDerivAt_place x hf decay).fderiv]

theorem contDiff_place : ContDiff ℝ 1 (place f) := by
  have each (i) := continuous_place (memLp_tilt hf.aestronglyMeasurable decay i)
  --> each : ∀ (i : Fin d), Continuous (place (tilt i f))
  refine contDiff_one_iff_hasFDerivAt.2 ⟨_, ?_, fun x => hasFDerivAt_place x hf decay⟩
  --> ⊢ Continuous fun x => ∑ i, ContinuousLinearMap.smulRight (EuclideanSpace.proj i) (place (tilt i f) x)
  exact continuous_clm_apply.2 fun v => by simp; /-> v : Point d  ⊢ Continuous fun x => ∑ i, v.ofLp i • place (tilt i f) x -/ fun_prop

end Smooth

/-- **Riemann and Lebesgue's lemma.** -/
theorem _root_.Jellium.HasSpectrum.tendsto_zero {K G : Point d → ℝ} (h : HasSpectrum K G) :
    Tendsto K (cocompact _) (𝓝 0) := by
  have lim := (tendsto_integral_exp_inner_smul_cocompact fun k => (G k : ℂ)).comp
    (Homeomorph.smulOfNeZero (α := Point d) (2 * Real.pi)⁻¹ (by simp)).map_cocompact.le
  --> lim : Tendsto ((fun w => ∫ (v : Point d), Real.fourierChar (-⟪v, w⟫) • ↑(G v)) ∘ ⇑(Homeomorph.smulOfNeZero (2 * Real.pi)⁻¹ ⋯)) (cocompact (Point d)) (𝓝 0)
  refine ((continuous_re.tendsto 0).comp lim).congr fun r => ?_
  --> r : Point d
  --> ⊢ (re ∘ (fun w => ∫ (v : Point d), Real.fourierChar (-⟪v, w⟫) • ↑(G v)) ∘ ⇑(Homeomorph.smulOfNeZero (2 * Real.pi)⁻¹ ⋯)) r = K r
  have int (w) := (Real.fourierIntegral_convergent_iff w).2 (h.integrable.ofReal (𝕜 := ℂ))
  --> int : ∀ (w : Point d), Integrable (fun v => Real.fourierChar (-⟪v, w⟫) • ↑(G v)) volume
  refine (integral_re (int _)).symm.trans ?_
  --> ⊢ ∫ (x : Point d), RCLike.re (Real.fourierChar (-⟪x, … r⟫) • ↑(G x)) = K r
  rw [h.eq]
  --> ⊢ … = ∫ (k : Point d), G k * Real.cos ⟪k, r⟫
  congr with k
  --> k : Point d  ⊢ RCLike.re (Real.fourierChar (-⟪k, …⟫) • ↑(G k)) = G k * Real.cos ⟪k, r⟫
  simp [Circle.smul_def, Real.fourierChar_apply, exp_re, inner_smul_right]
  --> ⊢ Real.cos (2 * Real.pi * (Real.pi⁻¹ * 2⁻¹ * ⟪k, r⟫)) * G k = G k * Real.cos ⟪k, r⟫
  field_simp

end Jellium.Reveal

end Reveal.Waves

section Reveal.Clouds

/-! # Clouds that all have one shape

In a uniform gas, the cloud at `x` is a function with some spectrum `a`, moved by `x`. The current
is the gradient of another such cloud, whose spectrum `c` depends only on `‖k‖`. So the source has
the spectrum `Δa - ‖k‖² c + i ⟪k, v⟫ c`. Its real part gives the cost of a stage, and its imaginary
part the fall of the share. -/

open Finset MeasureTheory Real
open scoped RealInnerProductSpace BoundedContinuousFunction

namespace Jellium.Reveal

variable {d : ℕ} {a a' c K : Point d → ℝ} (ha : MemLp a 2) (ha' : MemLp a' 2) (x y v : Point d)

/-- The cloud with the spectrum `a`. -/
noncomputable def cloudOf : Point d →ᵇ Waves d :=
  have mem : MemLp (fun k => (a k : ℂ)) 2 := ha.ofReal
  .ofNormedAddCommGroup (place (a ·)) (continuous_place mem) √(∫ k, a k ^ 2) fun x => by
    --> ⊢ ‖place (fun x => ↑(a x)) x‖ ≤ √(∫ (k : Point d), a k ^ 2)
    simp [Waves.norm_eq (coeFn_place x mem)]

theorem coeFn_cloudOf : cloudOf ha x =ᵐ[volume] fun k => phase k x * a k := coeFn_place x ha.ofReal

theorem cloudOf_eq_zero (zero : ∀ k, a k = 0) : cloudOf ha = 0 := by
  ext1 x
  --> x : Point d  ⊢ (cloudOf ha) x = 0 x
  simpa [zero] using Waves.norm_eq (coeFn_cloudOf ha x)

/-- The spectrum of an overlap is the product of the spectra. -/
theorem inner_cloudOf (h : HasSpectrum K fun k => a k * a' k) :
    ⟪cloudOf ha x, cloudOf ha' y⟫ = K (x - y) := by
  rw [Waves.inner_eq (coeFn_cloudOf ha x) (coeFn_cloudOf ha' y), h.eq]
  --> ⊢ ∫ (k : Point d), ⟪phase k x * ↑(a k), phase k y * ↑(a' k)⟫ = ∫ (k : Point d), a k * a' k * cos ⟪k, x - y⟫
  congr with k
  --> k : Point d  ⊢ ⟪phase k x * ↑(a k), phase k y * ↑(a' k)⟫ = a k * a' k * cos ⟪k, x - y⟫
  simp [inner_sub_right, cos_sub]
  --> ⊢ cos ⟪k, y⟫ * a' k * (cos ⟪k, x⟫ * a k) + sin ⟪k, y⟫ * a' k * (sin ⟪k, x⟫ * a k) = a k * a' k * (cos ⟪k, x⟫ * cos ⟪k, y⟫ + sin ⟪k, x⟫ * sin ⟪k, y⟫)
  ring

/-- The gradient of the cloud with the spectrum `c`. -/
noncomputable abbrev currentOf (c : Point d → ℝ) (i : Fin d) : Point d → Waves d :=
  place (tilt i (c ·))

/-- That current is round, and it and its divergence have finite norms. -/
structure IsCurrent (c : Point d → ℝ) : Prop where
  round : ∀ k l, ‖k‖ = ‖l‖ → c k = c l
  measurable : AEStronglyMeasurable c
  first : MemLp (fun k => ‖k‖ * c k) 2
  second : MemLp (fun k => ‖k‖ ^ 2 * c k) 2

namespace IsCurrent

variable (hc : IsCurrent c)

include hc

theorem memLp (i : Fin d) : MemLp (tilt i (c ·)) 2 :=
  memLp_tilt (by have := hc.measurable; fun_prop) (by simpa using hc.first.norm) i

theorem decay (i : Fin d) : MemLp (fun k => ‖k‖ * ‖tilt i (c ·) k‖) 2 := by
  have := hc.measurable
  --> this : AEStronglyMeasurable c volume
  simpa [mul_left_comm] using (memLp_tilt (f := fun k => ‖k‖ * c k) (by fun_prop)
    (by simpa [sq, mul_assoc] using hc.second.norm) i).norm

/-- The pull is the gradient of an overlap. -/
theorem pullSq_eq_fderiv (mem : MemLp c 2) (h : HasSpectrum K fun k => c k * a k) :
    pullSq (currentOf c) x (cloudOf ha y) = ∑ i, fderiv ℝ K (x - y) (axis i) ^ 2 := by
  have moves := hasFDerivAt_place (f := (c ·)) x mem.ofReal (by simpa using hc.first.norm)
  --> moves : HasFDerivAt (place fun x => ↑(c x)) (∑ i, ContinuousLinearMap.smulRight (EuclideanSpace.proj i) (place (tilt i fun x => ↑(c x)) x)) x
  have deriv := (moves.inner ℝ (hasFDerivAt_const (cloudOf ha y) x)).congr_of_eventuallyEq
    (.of_forall fun x => (inner_cloudOf mem ha x y h).symm)
  --> deriv : HasFDerivAt (fun x => K (x - y)) (fderivInnerCLM ℝ (place (fun x => ↑(c x)) x, (cloudOf ha) y) ∘SL (∑ i, ContinuousLinearMap.smulRight (EuclideanSpace.proj i) (place (tilt i fun x => ↑(c x)) x)).prod 0) x
  rw [← fderiv_comp_sub, deriv.fderiv]
  --> ⊢ … = ∑ i, (fderivInnerCLM ℝ (place (fun x => ↑(c x)) x, (cloudOf ha) y) ∘SL (∑ i, ContinuousLinearMap.smulRight (EuclideanSpace.proj i) (place (tilt i fun x => ↑(c x)) x)).prod 0) (axis i) ^ 2
  simp [pullSq]

theorem integrable_inner_sq : Integrable fun k => (⟪k, v⟫ * c k) ^ 2 := by
  have := hc.measurable
  --> this : AEStronglyMeasurable c volume
  refine (hc.first.of_le_mul (c := ‖v‖) (by fun_prop) (.of_forall fun k => ?_)).integrable_sq
  --> k : Point d  ⊢ ‖⟪k, v⟫ * c k‖ ≤ ‖v‖ * ‖‖k‖ * c k‖
  grw [norm_mul, norm_inner_le_norm, norm_mul, norm_norm, mul_assoc, mul_left_comm]

/-- A round current is equally large in all directions. -/
theorem integral_inner_sq [NeZero d] :
    ∫ k, (⟪k, v⟫ * c k) ^ 2 = ‖v‖ ^ 2 * (∫ k, (‖k‖ * c k) ^ 2) / d := by
  have along (i) : ‖v‖ ^ 2 * ∫ k, (⟪k, axis i⟫ * c k) ^ 2 = ∫ k, (⟪k, v⟫ * c k) ^ 2 := by
    obtain ⟨R, hR⟩ : ∃ R : Point d ≃ₗᵢ[ℝ] Point d, R (‖v‖ • axis i) = v :=
      ⟨_, Submodule.reflection_sub (by simp [norm_smul])⟩
    conv_rhs => rw [← integral_comp R, ← hR]
    --> ⊢ ‖v‖ ^ 2 * ∫ (k : Point d), (⟪k, axis i⟫ * c k) ^ 2 = ∫ (x : Point d), (⟪R x, R (‖v‖ • axis i)⟫ * c (R x)) ^ 2
    simp [hc.round _ _ (R.norm_map _), inner_smul_right, mul_pow, mul_assoc, integral_const_mul]
  have axes (k) : (‖k‖ * c k) ^ 2 = ∑ i, (⟪k, axis i⟫ * c k) ^ 2 := by
    simp [mul_pow, ← (EuclideanSpace.basisFun (Fin d) ℝ).sum_sq_inner_left k, sum_mul]
  simp [axes, integral_finsetSum _ fun i _ => hc.integrable_inner_sq (axis i), mul_sum, along,
    NeZero.ne]

theorem coeFn_divergence :
    ⇑(divergence (currentOf c) x) =ᵐ[volume] fun k => phase k x * (-‖k‖ ^ 2 * c k : ℝ) := by
  simp only [divergence, fderiv_place x (hc.memLp _) (hc.decay _)]
  --> ⊢ ↑↑(∑ x_1, place (tilt x_1 (tilt x_1 fun x => ↑(c x))) x) =ᵐ[volume] fun k => phase k x * ↑(-‖k‖ ^ 2 * c k)
  refine (Lp.coeFn_fun_finsetSum ..).trans ?_
  --> ⊢ (fun x_1 => ∑ i, ↑↑(place (tilt i (tilt i fun x => ↑(c x))) x) x_1) =ᵐ[volume] …
  filter_upwards [ae_all_iff.2 fun i =>
    coeFn_place x (memLp_tilt (hc.memLp i).aestronglyMeasurable (hc.decay i) i)] with k each
  --> k : Point d
  --> each : ∀ (i : Fin d), ↑↑(place (tilt i (tilt i fun x => ↑(c x))) x) k = phase k x * tilt i (tilt i fun x => ↑(c x)) k
  --> ⊢ ∑ i, ↑↑(place (tilt i (tilt i fun x => ↑(c x))) x) k = phase k x * ↑(-‖k‖ ^ 2 * c k)
  push_cast [each, EuclideanSpace.real_norm_sq_eq, ← sum_neg_distrib, sum_mul, mul_sum]
  --> ⊢ ∑ x_1, phase k x * tilt x_1 (tilt x_1 fun x => ↑(c x)) k = ∑ i, phase k x * (-↑(k.ofLp i) ^ 2 * ↑(c k))
  exact sum_congr rfl fun i _ => by linear_combination phase k x * k i ^ 2 * c k * Complex.I_sq

/-- The two parts of the source are orthogonal. -/
theorem norm_source : ‖source (cloudOf ha - cloudOf ha') (currentOf c) x v‖ ^ 2 =
    (∫ k, (a k - a' k - ‖k‖ ^ 2 * c k) ^ 2) + ∫ k, (⟪k, v⟫ * c k) ^ 2 := by
  have eq : ⇑(source (cloudOf ha - cloudOf ha') (currentOf c) x v) =ᵐ[volume] fun k =>
      phase k x * ⟨a k - a' k - ‖k‖ ^ 2 * c k, ⟪k, v⟫ * c k⟩ := by
    grw [source, Lp.coeFn_add, Lp.coeFn_add, BoundedContinuousFunction.sub_apply, Lp.coeFn_sub,
      coeFn_cloudOf, coeFn_cloudOf, hc.coeFn_divergence, coeFn_sum_tilt x hc.memLp]
    --> ⊢ ((((fun k => phase k x * ↑(a k)) - fun k => phase k x * ↑(a' k)) + fun k => phase k x * ↑(-‖k‖ ^ 2 * c k)) + fun k => phase k x * (↑⟪k, v⟫ * Complex.I) * ↑(c k)) =ᵐ[volume] …
    exact .of_forall fun k => by simp [Complex.mk_eq_add_mul_I]; /-> k : Point d  ⊢ phase k x * ↑(a k) - phase k x * ↑(a' k) + -(phase k x * (↑‖k‖ ^ 2 * ↑(c k))) + … = phase k x * (↑(a k) - ↑(a' k) - ↑‖k‖ ^ 2 * ↑(c k) + ↑⟪k, v⟫ * ↑(c k) * Complex.I) -/ ring
  rw [Waves.norm_eq eq, sq_sqrt (by positivity),
    ← integral_add (by exact ((ha.sub ha').sub hc.second).integrable_sq) (hc.integrable_inner_sq v)]
  --> ⊢ ∫ (k : Point d), ‖phase k x * { re := a k - a' k - ‖k‖ ^ 2 * c k, im := ⟪k, v⟫ * c k }‖ ^ 2 = ∫ (a_1 : Point d), (a a_1 - a' a_1 - ‖a_1‖ ^ 2 * c a_1) ^ 2 + (⟪a_1, v⟫ * c a_1) ^ 2
  simp [Complex.sq_norm, ← sq]

/-- **A stage, in Fourier space.** -/
theorem isStage [NeZero d] {τ C b b' : ℝ} (hτ : 0 < τ) (hb : 0 < b)
    (cost : (∫ k, (a k - a' k - ‖k‖ ^ 2 * c k) ^ 2) / τ = C)
    (fall : (∫ k, (‖k‖ * c k) ^ 2) / (d * τ) = b' - b) :
    IsStage τ C b' b (cloudOf ha') (cloudOf ha) (currentOf c) := by
  refine ⟨hτ, hb, fun i => contDiff_place (hc.memLp i) (hc.decay i), fun x v => le_of_eq ?_⟩
  --> x : Point d;  v : Fin d → ℝ
  --> ⊢ ‖source (⇑(cloudOf ha - cloudOf ha')) (currentOf c) x v‖ ^ 2 = τ * (C + (b' - b) * ∑ k, v k ^ 2)
  rw [hc.norm_source ha ha' x (.toLp 2 v), hc.integral_inner_sq, ← cost, ← fall,
    EuclideanSpace.real_norm_sq_eq]
  --> ⊢ (∫ (k : Point d), (a k - a' k - ‖k‖ ^ 2 * c k) ^ 2) + ((∑ i, (WithLp.toLp 2 v).ofLp i ^ 2) * ∫ (k : Point d), (‖k‖ * c k) ^ 2) / ↑d = τ * ((∫ (k : Point d), (a k - a' k - ‖k‖ ^ 2 * c k) ^ 2) / τ + (∫ (k : Point d), (‖k‖ * c k) ^ 2) / (↑d * τ) * ∑ k, v k ^ 2)
  field

end IsCurrent

end Jellium.Reveal

end Reveal.Clouds

/-! # Part 3. Foldy's law

In a dense gas we can write down the best schedule, and it gives Bogoliubov's energy. **The bound
for our system doesn't use this part.** It shows where the method becomes exact. The idea is in
`Reveal.Bogoliubov`, and the other sections estimate its errors.
-/

section Reveal.Pulls

/-! # The squares of the pulls, in Fourier space

The spectrum of a square is a correlation of spectra, and its integral follows from Plancherel's
theorem. So we can bound a schedule's repulsion without knowing it in closed form. -/

open Filter Finset MeasureTheory Metric Real Topology
open scoped RealInnerProductSpace

namespace Jellium.Reveal

variable {d : ℕ} {φ m W G : Point d → ℝ} {B : ℝ}

/-- The overlap of a spectrum with a copy that is moved by `k`. -/
noncomputable def correlation (φ : Point d → ℝ) (k : Point d) : ℝ := ∫ p, φ (k + p) * φ p

/-- That is the spectrum of the square of its transform. -/
theorem hasSpectrum_correlation (hφ : Integrable φ) : HasSpectrum
    (fun r => (∫ k, φ k * cos ⟪k, r⟫) ^ 2 + (∫ k, φ k * sin ⟪k, r⟫) ^ 2) (correlation φ) := by
  have joint := (measurePreserving_add_prod volume volume).integrable_comp_of_integrable
    (hφ.mul_prod hφ)
  --> joint : Integrable ((fun z => φ z.1 * φ z.2) ∘ fun z => (z.1 + z.2, z.2)) (volume.prod volume)
  refine ⟨joint.integral_prod_left, fun r => ?_⟩
  --> r : Point d  ⊢ … = ∫ (k : Point d), correlation φ k * cos ⟪k, r⟫
  have hc := integrable_mul_cos_comp (θ := (⟪·, r⟫)) hφ (by fun_prop)
  --> hc : Integrable (fun a => φ a * cos ⟪a, r⟫) volume
  have hs : Integrable fun k => φ k * sin ⟪k, r⟫ :=
    hφ.mul_bdd (by fun_prop) (.of_forall fun _ => abs_sin_le_one _)
  have both (a b : ℝ) : (∫ k, φ k * cos ⟪k, r⟫) * a + (∫ k, φ k * sin ⟪k, r⟫) * b =
      ∫ k, φ k * cos ⟪k, r⟫ * a + φ k * sin ⟪k, r⟫ * b := by
    rw [integral_add (hc.mul_const a) (hs.mul_const b), integral_mul_const, integral_mul_const]
  rw [sq, sq, both]
  --> ⊢ ∫ (k : Point d), (φ k * cos ⟪k, r⟫ * ∫ (k : Point d), φ k * cos ⟪k, r⟫) + φ k * sin ⟪k, r⟫ * ∫ (k : Point d), φ k * sin ⟪k, r⟫ = …
  simp only [correlation, ← integral_mul_const]
  --> ⊢ … = ∫ (k : Point d) (a : Point d), φ (k + a) * φ a * cos ⟪k, r⟫
  rw [integral_integral_swap (f := fun k p => φ (k + p) * φ p * cos ⟪k, r⟫)
    (integrable_mul_cos_comp joint (by fun_prop))]
  --> ⊢ … = ∫ (y : Point d) (x : Point d), φ (x + y) * φ y * cos ⟪x, r⟫
  congr with p
  --> p : Point d
  --> ⊢ (φ p * cos ⟪p, r⟫ * ∫ (k : Point d), φ k * cos ⟪k, r⟫) + φ p * sin ⟪p, r⟫ * ∫ (k : Point d), φ k * sin ⟪k, r⟫ = ∫ (x : Point d), φ (x + p) * φ p * cos ⟪x, r⟫
  rw [mul_comm, mul_comm (_ * _), both, eq_comm, ← integral_sub_right_eq_self _ p]
  --> ⊢ ∫ (x : Point d), φ (x - p + p) * φ p * cos ⟪x - p, r⟫ ∂volume = ∫ (k : Point d), φ k * cos ⟪k, r⟫ * (φ p * cos ⟪p, r⟫) + φ k * sin ⟪k, r⟫ * (φ p * sin ⟪p, r⟫)
  congr with k
  --> k : Point d  ⊢ φ (k - p + p) * φ p * cos ⟪k - p, r⟫ = …
  rw [sub_add_cancel, inner_sub_left, cos_sub]
  --> ⊢ φ k * φ p * (cos ⟪k, r⟫ * cos ⟪p, r⟫ + sin ⟪k, r⟫ * sin ⟪p, r⟫) = …
  ring

theorem integrable_moved_mul (hφ : MemLp φ 2) (k : Point d) : Integrable fun p => φ (k + p) * φ p :=
  (hφ.comp_measurePreserving (measurePreserving_add_left volume k)).integrable_mul hφ

/-- A correlation is largest at the origin. -/
theorem correlation_le_integral (hφ : MemLp φ 2) (k : Point d) :
    correlation φ k ≤ ∫ p, φ p ^ 2 := by
  have moved := hφ.integrable_sq.comp_add_left k
  --> moved : Integrable (fun t => φ (k + t) ^ 2) volume
  have := integral_mono ((integrable_moved_mul hφ k).const_mul 2) (moved.fun_add hφ.integrable_sq)
    fun p => by linarith [sq_nonneg (φ (k + p) - φ p)]
  --> this : ∫ (x : Point d), 2 * (φ (k + x) * φ x) ≤ ∫ (x : Point d), φ (k + x) ^ 2 + φ x ^ 2
  rw [integral_const_mul, integral_add moved hφ.integrable_sq,
    integral_add_left_eq_self (φ · ^ 2), ← correlation] at this
  --> this : 2 * correlation φ k ≤ ∫ (x : Point d), φ x ^ 2 ∂volume + ∫ (a : Point d), φ a ^ 2
  linarith

/-- One of the two wave vectors in a correlation is at least half as long as `k`. -/
theorem correlation_le_of_far {k : Point d} (hm : Integrable m) (nonneg : ∀ p, 0 ≤ m p)
    (far : ∀ p, ‖k‖ ≤ 2 * ‖p‖ → m p ≤ B) : correlation m k ≤ 2 * B * ∫ p, m p := by
  have moved := hm.comp_add_left k
  --> moved : Integrable (fun t => m (k + t)) volume
  refine (integral_mono_of_nonneg (.of_forall fun p => mul_nonneg (nonneg _) (nonneg p))
    ((moved.fun_add hm).const_mul B) (.of_forall fun p => ?_)).trans_eq ?_
  --> p : Point d  ⊢ (fun p => m (k + p) * m p) p ≤ (fun x => B * (m (k + x) + m x)) p
  · have : m p ≤ B ∨ m (k + p) ≤ B := by grind [norm_le_add_norm_add k p]
    rcases this with h | h <;> nlinarith [nonneg p, nonneg (k + p)]
  --> ⊢ ∫ (a : Point d), B * (m (k + a) + m a) = 2 * B * ∫ (p : Point d), m p
  · rw [integral_const_mul, integral_add moved hm, integral_add_left_eq_self]
    --> ⊢ B * ((∫ (x : Point d), m x) + ∫ (a : Point d), m a) = 2 * B * ∫ (p : Point d), m p
    ring

/-- Against a Gaussian, a kernel's integral is a mean of its spectrum. -/
theorem integral_damped_le {t : ℝ} (h : HasSpectrum W G) (le : ∀ k, G k ≤ B) (ht : 0 < t) :
    Integrable (fun r => exp (-t * ‖r‖ ^ 2) * W r) ∧
      ∫ r, exp (-t * ‖r‖ ^ 2) * W r ≤ (2 * π) ^ d * B := by
  have bell := hasSpectrum_gaussian (d := d) ht
  --> bell : HasSpectrum (fun r => √(π / t) ^ d * rexp (-‖r‖ ^ 2 / (4 * t))) fun k => rexp (-t * ‖k‖ ^ 2)
  have joint := integrable_mul_cos_comp (θ := fun p => ⟪p.2, p.1⟫)
    (bell.integrable.mul_prod h.integrable) (by fun_prop)
  --> joint : Integrable (fun a => rexp (-t * ‖a.1‖ ^ 2) * G a.2 * cos ⟪a.2, a.1⟫) (volume.prod volume)
  simp only [h.eq, ← integral_const_mul, ← mul_assoc]
  --> ⊢ Integrable (fun r => ∫ (a : Point d), rexp (-t * ‖r‖ ^ 2) * G a * cos ⟪a, r⟫) volume ∧ ∫ (r : Point d) (a : Point d), rexp (-t * ‖r‖ ^ 2) * G a * cos ⟪a, r⟫ ≤ (2 * π) ^ d * B
  refine ⟨joint.integral_prod_left, (integral_integral_swap joint).trans_le ?_⟩
  --> ⊢ ∫ (y : Point d) (x : Point d), rexp (-t * ‖x‖ ^ 2) * G y * cos ⟪y, x⟫ ≤ (2 * π) ^ d * B
  have dual : 0 < (4 * t)⁻¹ := by positivity
  refine (integral_mono joint.integral_prod_right
    (((integrable_gaussian_point dual).const_mul (√(π / t) ^ d)).mul_const B) fun k => ?_).trans ?_
  --> k : Point d
  --> ⊢ ∫ (x : Point d), rexp (-t * ‖(x, k).1‖ ^ 2) * G (x, k).2 * cos ⟪(x, k).2, (x, k).1⟫ ≤ √(π / t) ^ d * rexp (-(4 * t)⁻¹ * ‖k‖ ^ 2) * B
  · simp only [mul_right_comm _ (G k), integral_mul_const, ← real_inner_comm k, ← bell.eq]
    --> ⊢ √(π / t) ^ d * rexp (-‖k‖ ^ 2 / (4 * t)) * G k ≤ √(π / t) ^ d * rexp (-(4 * t)⁻¹ * ‖k‖ ^ 2) * B
    grw [le, neg_div, div_eq_inv_mul (_ ^ 2), neg_mul]
  --> ⊢ ∫ (x : Point d), √(π / t) ^ d * rexp (-(4 * t)⁻¹ * ‖x‖ ^ 2) * B ≤ (2 * π) ^ d * B
  · rw [integral_mul_const, integral_const_mul, integral_gaussian_point dual, ← mul_pow,
      ← sqrt_mul (by positivity), show π / t * (π / (4 * t)⁻¹) = (2 * π) ^ 2 by field,
      sqrt_sq two_pi_pos.le]

/-- So a nonnegative kernel with a bounded spectrum is integrable. -/
theorem integral_le_of_spectrum (h : HasSpectrum W G) (le : ∀ k, G k ≤ B) (nonneg : ∀ r, 0 ≤ W r) :
    Integrable W ∧ ∫ r, W r ≤ (2 * π) ^ d * B := by
  have near (R) : IntegrableOn W (closedBall 0 R) :=
    h.continuous.locallyIntegrable.integrableOn_isCompact (isCompact_closedBall ..)
  have bound (R) : ∫ r in closedBall 0 R, W r ≤ (2 * π) ^ d * B := by
    have lim : Tendsto (fun t => exp (-t * R ^ 2)) (𝓝[>] 0) (𝓝 1) :=
      (Continuous.tendsto' (by fun_prop) _ _ (by simp)).mono_left nhdsWithin_le_nhds
    refine (one_mul _).ge.trans <| le_of_tendsto (lim.mul_const _) <|
      eventually_nhdsWithin_of_forall fun t ht => ?_
    --> t : ℝ;  ht : t ∈ Set.Ioi 0
    --> ⊢ rexp (-t * R ^ 2) * ∫ (r : Point d) in closedBall 0 R, W r ≤ (2 * π) ^ d * B
    obtain ⟨int, total⟩ := integral_damped_le h le ht
    --> int : Integrable (fun r => rexp (-t * ‖r‖ ^ 2) * W r) volume
    --> total : ∫ (r : Point d), rexp (-t * ‖r‖ ^ 2) * W r ≤ (2 * π) ^ d * B
    grw [← total, ← setIntegral_le_integral (s := closedBall 0 R) int
      (.of_forall fun r => by positivity [nonneg r]), ← integral_const_mul]
    --> ⊢ ∫ (a : Point d) in closedBall 0 R, rexp (-t * R ^ 2) * W a ≤ ∫ (x : Point d) in closedBall 0 R, rexp (-t * ‖x‖ ^ 2) * W x
    refine setIntegral_mono_on ((near R).const_mul _) int.integrableOn measurableSet_closedBall
      fun r mem => ?_
    --> r : Point d;  mem : r ∈ closedBall 0 R  ⊢ rexp (-t * R ^ 2) * W r ≤ rexp (-t * ‖r‖ ^ 2) * W r
    grw [neg_mul, neg_mul, mem_closedBall_zero_iff.1 mem]
    --> ⊢ 0 ≤ t
    exacts [le_of_lt ht, nonneg r]
  have cover := aecover_closedBall (μ := volume) (x := (0 : Point d)) tendsto_id
  --> cover : AECover volume atTop fun i => closedBall 0 (id i)
  have int := cover.integrable_of_integral_bounded_of_nonneg_ae _ near (.of_forall nonneg)
    (.of_forall bound)
  --> int : Integrable W volume
  exact ⟨int, le_of_tendsto' (cover.integral_tendsto_of_countably_generated int) bound⟩

variable {ι : Type*} [Fintype ι]

/-- Larger spectra have a larger correlation. -/
theorem sum_correlation_le {φ : ι → Point d → ℝ} (hφ : ∀ i, MemLp (φ i) 2) (hm : MemLp m 2)
    (nonneg : ∀ k, 0 ≤ m k) (hB : 0 ≤ B) (le : ∀ k, ∑ i, φ i k ^ 2 ≤ B * m k ^ 2) (k : Point d) :
    ∑ i, correlation (φ i) k ≤ B * correlation m k := by
  have int (i) (_ : i ∈ univ) := integrable_moved_mul (hφ i) k
  --> int : ∀ i ∈ univ, Integrable (fun p => φ i (k + p) * φ i p) volume
  simp only [correlation, ← integral_finsetSum _ int, ← integral_const_mul]
  --> ⊢ ∫ (a : Point d), ∑ i, φ i (k + a) * φ i a ≤ ∫ (a : Point d), B * (m (k + a) * m a)
  refine integral_mono (integrable_finsetSum _ int) ((integrable_moved_mul hm k).const_mul B)
    fun p => le_of_sq_le_sq ?_ (by positivity [nonneg p, nonneg (k + p)])
  --> p : Point d  ⊢ (∑ i, φ i (k + p) * φ i p) ^ 2 ≤ (B * (m (k + p) * m p)) ^ 2
  grw [sum_mul_sq_le_sq_mul_sq, le, le]
  --> ⊢ B * m (k + p) ^ 2 * (B * m p ^ 2) ≤ (B * (m (k + p) * m p)) ^ 2
  linarith

/-- **A pair potential above the squares of some pulls.** Here `m` bounds their spectra. -/
theorem exists_above_pulls {c a : ι → Point d → ℝ} (hc : ∀ s, IsCurrent (c s))
    (ha : ∀ s, MemLp (a s) 2) (hm : MemLp m 2) (nonneg : ∀ k, 0 ≤ m k) (hB : 0 ≤ B)
    (le : ∀ k, ∑ s, (‖k‖ * c s k * a s k) ^ 2 ≤ B * m k ^ 2) :
    ∃ W G, HasSpectrum W G ∧ (∀ k, G k ≤ B * correlation m k) ∧
      (∀ x y, ∑ s, pullSq (currentOf (c s)) x (cloudOf (ha s) y) ≤ W (x - y)) ∧
      Integrable W ∧ ∫ r, W r ≤ (2 * π) ^ d * ∫ k, ∑ s, (‖k‖ * c s k * a s k) ^ 2 := by
  let φ (i : ι × Fin d) (k : Point d) := -(k i.2 * c i.1 k * a i.1 k)
  have squares (k) : ∑ s, (‖k‖ * c s k * a s k) ^ 2 = ∑ i, φ i k ^ 2 := by
    simp [φ, Fintype.sum_prod_type, mul_pow, EuclideanSpace.real_norm_sq_eq, sum_mul]
  simp only [squares] at le ⊢
  --> le : ∀ (k : Point d), ∑ x, φ x k ^ 2 ≤ B * m k ^ 2
  --> ⊢ ∃ W G, HasSpectrum W G ∧ … ∧ … ∧ Integrable W volume ∧ ∫ (r : Point d), W r ≤ (2 * π) ^ d * ∫ (k : Point d), ∑ x, φ x k ^ 2
  have int (i) : Integrable (φ i) :=
    (((hc i.1).memLp i.2).im.integrable_mul (ha i.1)).neg.congr (.of_forall (by simp [φ]))
  have mem (i) : MemLp (φ i) 2 := (memLp_two_iff_integrable_sq (int i).1).2 <|
    (hm.integrable_sq.const_mul B).mono' ((int i).1.pow 2) <| .of_forall fun k => by
      --> i : ι × Fin d;  k : Point d  ⊢ ‖φ i k ^ 2‖ ≤ B * m k ^ 2
      simpa using (single_le_sum (fun i _ => sq_nonneg (φ i k)) (mem_univ i)).trans (le k)
  have spectrum := HasSpectrum.sum (s := univ) fun i _ => hasSpectrum_correlation (int i)
  --> spectrum : HasSpectrum (fun r => ∑ i, ((∫ (k : Point d), φ i k * cos ⟪k, r⟫) ^ 2 + (∫ (k : Point d), φ i k * sin ⟪k, r⟫) ^ 2)) fun k => ∑ i, correlation (φ i) k
  refine ⟨_, _, spectrum, sum_correlation_le mem hm nonneg hB le, fun x y => ?_,
    integral_le_of_spectrum spectrum (fun k => ?_) fun r => by positivity⟩
  --> x y : Point d
  --> ⊢ … ≤ ∑ i, ((∫ (k : Point d), φ i k * cos ⟪k, x - y⟫) ^ 2 + (∫ (k : Point d), φ i k * sin ⟪k, x - y⟫) ^ 2)
  · rw [← Fintype.sum_prod_type']
    --> ⊢ ∑ x_1, ⟪currentOf (c x_1.1) x_1.2 x, (cloudOf ⋯) y⟫ ^ 2 ≤ …
    refine sum_le_sum fun i _ => le_add_of_nonneg_of_le (sq_nonneg _) (le_of_eq ?_)
    --> i : ι × Fin d;  x✝ : i ∈ univ
    --> ⊢ ⟪currentOf (c i.1) i.2 x, (cloudOf ⋯) y⟫ ^ 2 = (∫ (k : Point d), φ i k * sin ⟪k, x - y⟫) ^ 2
    rw [Waves.inner_eq (coeFn_place x ((hc _).memLp _)) (coeFn_cloudOf _ y)]
    --> ⊢ (∫ (k : Point d), ⟪phase k x * tilt i.2 (fun x => ↑(c i.1 x)) k, phase k y * ↑(a i.1 k)⟫) ^ 2 = …
    congr 2 with k
    --> k : Point d
    --> ⊢ ⟪phase k x * tilt i.2 (fun x => ↑(c i.1 x)) k, phase k y * ↑(a i.1 k)⟫ = φ i k * sin ⟪k, x - y⟫
    simp [φ, inner_sub_right, sin_sub]
    --> ⊢ sin ⟪k, y⟫ * a i.1 k * (cos ⟪k, x⟫ * (k.ofLp i.2 * c i.1 k)) - cos ⟪k, y⟫ * a i.1 k * (sin ⟪k, x⟫ * (k.ofLp i.2 * c i.1 k)) = -(k.ofLp i.2 * c i.1 k * a i.1 k * (sin ⟪k, x⟫ * cos ⟪k, y⟫ - cos ⟪k, x⟫ * sin ⟪k, y⟫))
    ring
  --> k : Point d  ⊢ ∑ i, correlation (φ i) k ≤ ∫ (k : Point d), ∑ x, φ x k ^ 2
  · rw [integral_finsetSum _ fun i _ => (mem i).integrable_sq]
    --> ⊢ ∑ i, correlation (φ i) k ≤ ∑ i, ∫ (a : Point d), φ i a ^ 2
    exact sum_le_sum fun i _ => correlation_le_integral (mem i) k

end Jellium.Reveal

end Reveal.Pulls

section Reveal.Bogoliubov

/-! # Bogoliubov's energy is nearly a lower bound

If the share hardly falls, and the repulsion costs only its mean field, then each wave has its own
best schedule. Let `r` be `4 (2π)^d` times the density. We write the interaction's spectrum as
`m (2 ‖k‖ + r m)`, and call `m` the wave's *depth*. In Bogoliubov's theory its frequency is then
`‖k‖ (‖k‖ + r m) / 2`, and the energy of a particle is `-r / 2 * ∫ m²`.

The best schedule raises every depth at a steady rate, and its cost is just that energy. -/

open Filter Finset MeasureTheory Real

namespace Jellium.Reveal

/-! ## One wave -/

section Wave

variable {r q μ : ℝ} (hr : 0 < r) (hq : 0 ≤ q) (hμ : 0 ≤ μ) (s : ℕ)

/-- The cloud at the wave number `q`, after `s` stages that each raise its depth by `μ`. -/
noncomputable def amplitude (r q μ : ℝ) (s : ℕ) : ℝ := √(s * μ * (2 * q + r * (s * μ)))

/-- The cost of the next stage is quadratic in the current. This is its curvature. -/
noncomputable def stiffness (r q μ : ℝ) (s : ℕ) : ℝ :=
  q ^ 2 + r * (amplitude r q μ s ^ 2 + amplitude r q μ (s + 1) ^ 2) / 2

/-- So this is the best spectrum for the current. -/
noncomputable def bestFlow (r q μ : ℝ) (s : ℕ) : ℝ :=
  (amplitude r q μ (s + 1) - amplitude r q μ s) / stiffness r q μ s

include hr hq hμ

theorem amplitude_sq : amplitude r q μ s ^ 2 = s * μ * (2 * q + r * (s * μ)) :=
  sq_sqrt (by positivity)

omit hq hμ in
theorem bestFlow_mul :
    bestFlow r q μ s * stiffness r q μ s = amplitude r q μ (s + 1) - amplitude r q μ s := by
  refine div_mul_cancel_of_imp fun zero => ?_
  --> zero : stiffness r q μ s = 0  ⊢ amplitude r q μ (s + 1) - amplitude r q μ s = 0
  simp (disch := positivity) [stiffness, add_eq_zero_iff_of_nonneg, hr.ne'] at zero
  --> zero : q = 0 ∧ amplitude r q μ s = 0 ∧ amplitude r q μ (s + 1) = 0
  grind

/-- The current is limited by the rise in depth. -/
theorem bestFlow_le : stiffness r q μ s *
    (bestFlow r q μ s * (amplitude r q μ s + amplitude r q μ (s + 1))) ^ 2 ≤ 4 * μ ^ 2 := by
  calc _ = (amplitude r q μ (s + 1) ^ 2 - amplitude r q μ s ^ 2) ^ 2 / stiffness r q μ s := by
        grind [bestFlow]
    _ ≤ _ := div_le_of_le_mul₀ (by unfold stiffness; positivity) (by positivity) <| by
        --> ⊢ (amplitude r q μ (s + 1) ^ 2 - amplitude r q μ s ^ 2) ^ 2 ≤ 4 * μ ^ 2 * stiffness r q μ s
        push_cast [stiffness, amplitude_sq hr hq hμ]
        --> ⊢ ((↑s + 1) * μ * (2 * q + r * ((↑s + 1) * μ)) - ↑s * μ * (2 * q + r * (↑s * μ))) ^ 2 ≤ 4 * μ ^ 2 * (q ^ 2 + r * (↑s * μ * (2 * q + r * (↑s * μ)) + (↑s + 1) * μ * (2 * q + r * ((↑s + 1) * μ))) / 2)
        linarith [sq_nonneg (r * μ ^ 2)]

/-- The cloud changes little in a late stage. That limits the error of the trapezoid rule. -/
theorem amplitude_sub_le : (amplitude r q μ (s + 1) - amplitude r q μ s) ^ 2 ≤
    (amplitude r q μ s + amplitude r q μ (s + 1)) ^ 2 / (s + 1) := by
  have nonneg : 0 ≤ amplitude r q μ s := sqrt_nonneg _
  have rises : amplitude r q μ s ≤ amplitude r q μ (s + 1) := sqrt_le_sqrt (by gcongr <;> simp)
  have slowly : s * amplitude r q μ (s + 1) ≤ (s + 1) * amplitude r q μ s := by
    refine le_of_sq_le_sq ?_ (by positivity)
    --> ⊢ (↑s * amplitude r q μ (s + 1)) ^ 2 ≤ ((↑s + 1) * amplitude r q μ s) ^ 2
    push_cast [mul_pow, amplitude_sq hr hq hμ]
    --> ⊢ ↑s ^ 2 * ((↑s + 1) * μ * (2 * q + r * ((↑s + 1) * μ))) ≤ (↑s + 1) ^ 2 * (↑s * μ * (2 * q + r * (↑s * μ)))
    linarith [show 0 ≤ s * (s + 1) * μ * q by positivity]
  rw [le_div_iff₀ (by positivity)]
  --> ⊢ … * (↑s + 1) ≤ …
  nlinarith

/-- **The cost of a stage, for one wave.** -/
theorem wave_cost_le :
    (amplitude r q μ (s + 1) - amplitude r q μ s - q ^ 2 * bestFlow r q μ s) ^ 2 +
      r / 2 * ∑ e : Fin 2, (q * bestFlow r q μ s * amplitude r q μ (s + e)) ^ 2 ≤
        r * μ ^ 2 * (1 + 1 / (s + 1)) := by
  have nonneg : 0 ≤ stiffness r q μ s := by unfold stiffness; /-> ⊢ 0 ≤ q ^ 2 + r * (amplitude r q μ s ^ 2 + amplitude r q μ (s + 1) ^ 2) / 2 -/ positivity
  rw [← bestFlow_mul hr, Fin.sum_univ_two]
  --> ⊢ (bestFlow r q μ s * stiffness r q μ s - q ^ 2 * bestFlow r q μ s) ^ 2 + r / 2 * ((q * bestFlow r q μ s * amplitude r q μ (s + ↑0)) ^ 2 + (q * bestFlow r q μ s * amplitude r q μ (s + ↑1)) ^ 2) ≤ r * μ ^ 2 * (1 + 1 / (↑s + 1))
  linear_combination (norm := exact le_of_eq (by simp [stiffness]; ring))
    r / 4 * (1 + 1 / (s + 1)) * bestFlow_le hr hq hμ s +
    r / 4 * stiffness r q μ s * bestFlow r q μ s ^ 2 * amplitude_sub_le hr hq hμ s

/-- What that wave takes from the share. -/
theorem wave_fall_le : (q * bestFlow r q μ s) ^ 2 ≤ 2 / (s + 1) * (μ / q) := by
  obtain rfl | pos := hq.eq_or_lt
  --> hq : 0 ≤ 0  ⊢ (0 * bestFlow r 0 μ s) ^ 2 ≤ 2 / (↑s + 1) * (μ / 0)
  · simp
  --> pos : 0 < q
  obtain rfl | deep := hμ.eq_or_lt
  --> hμ : 0 ≤ 0  ⊢ (q * bestFlow r q 0 s) ^ 2 ≤ 2 / (↑s + 1) * (0 / q)
  · simp [bestFlow, amplitude]
  --> deep : 0 < μ
  have stiff : q ^ 2 ≤ stiffness r q μ s := le_add_of_nonneg_right (by positivity)
  have large : (s + 1) * μ * (2 * q) ≤ (amplitude r q μ s + amplitude r q μ (s + 1)) ^ 2 :=
    (sqrt_le_iff.1 <| le_add_of_nonneg_of_le (sqrt_nonneg _) <| sqrt_le_sqrt <| by
      --> ⊢ (↑s + 1) * μ * (2 * q) ≤ ↑(s + 1) * μ * (2 * q + r * (↑(s + 1) * μ))
      push_cast
      --> ⊢ (↑s + 1) * μ * (2 * q) ≤ (↑s + 1) * μ * (2 * q + r * ((↑s + 1) * μ))
      gcongr
      --> ⊢ 2 * q ≤ 2 * q + r * ((↑s + 1) * μ)
      exact le_add_of_nonneg_right (by positivity)).2
  have le := bestFlow_le hr hq hμ s
  --> le : stiffness r q μ s * (bestFlow r q μ s * (amplitude r q μ s + amplitude r q μ (s + 1))) ^ 2 ≤ 4 * μ ^ 2
  grw [← stiff, mul_pow, ← large] at le
  --> le : q ^ 2 * (bestFlow r q μ s ^ 2 * ((↑s + 1) * μ * (2 * q))) ≤ 4 * μ ^ 2
  field_simp at le ⊢
  --> le : q ^ 3 * bestFlow r q μ s ^ 2 * (↑s + 1) * 2 ≤ μ * 4
  --> ⊢ q ^ 3 * bestFlow r q μ s ^ 2 * (↑s + 1) ≤ μ * 2
  linarith

end Wave

/-! ## All the waves -/

variable {d S : ℕ} {r ε b : ℝ} {m v f R G w : Point d → ℝ} {e : Fin d → Point d}

/-- The depths depend only on `‖k‖`, and three of their integrals are finite. -/
structure IsDepth (m : Point d → ℝ) : Prop where
  nonneg : ∀ k, 0 ≤ m k
  round : ∀ k l, ‖k‖ = ‖l‖ → m k = m l
  square : MemLp m 2
  first : Integrable fun k => ‖k‖ * m k
  inverse : Integrable fun k => m k / ‖k‖

namespace IsDepth

variable (hm : IsDepth m) (hr : 0 < r)

include hm hr

theorem memLp_amplitude (S s : ℕ) : MemLp (fun k => amplitude r ‖k‖ (m k / S) s) 2 := by
  have := hm.square.aestronglyMeasurable
  --> this : AEStronglyMeasurable m volume
  rw [memLp_two_iff_integrable_sq (by unfold amplitude; /-> ⊢ AEStronglyMeasurable (fun k => √(↑s * (m k / ↑S) * (2 * ‖k‖ + r * (↑s * (m k / ↑S))))) volume -/ fun_prop)]
  --> ⊢ Integrable (fun x => amplitude r ‖x‖ (m x / ↑S) s ^ 2) volume
  refine ((hm.first.const_mul (2 * s / S)).fun_add
    (hm.square.integrable_sq.const_mul (r * (s / S) ^ 2))).congr (.of_forall fun k => ?_)
  --> k : Point d  ⊢ (fun i => 2 * ↑s / ↑S * (‖i‖ * m i) + r * (↑s / ↑S) ^ 2 * m i ^ 2) k = … k
  simp only [amplitude_sq hr (norm_nonneg k) (div_nonneg (hm.nonneg k) S.cast_nonneg)]
  --> ⊢ 2 * ↑s / ↑S * (‖k‖ * m k) + r * (↑s / ↑S) ^ 2 * m k ^ 2 = ↑s * (m k / ↑S) * (2 * ‖k‖ + r * (↑s * (m k / ↑S)))
  ring

theorem fall_le (S s : ℕ) (k : Point d) :
    (‖k‖ * bestFlow r ‖k‖ (m k / S) s) ^ 2 ≤ 2 / S / (s + 1) * (m k / ‖k‖) :=
  (wave_fall_le hr (norm_nonneg k) (by positivity [hm.nonneg k]) s).trans_eq (by ring)

/-- The best currents have finite norms. -/
theorem isCurrent (S s : ℕ) : IsCurrent fun k => bestFlow r ‖k‖ (m k / S) s := by
  have clouds (s) := (hm.memLp_amplitude hr S s).aemeasurable
  --> clouds : ∀ (s : ℕ), AEMeasurable (fun k => amplitude r ‖k‖ (m k / ↑S) s) volume
  have measurable : AEStronglyMeasurable fun k => bestFlow r ‖k‖ (m k / S) s :=
    AEMeasurable.aestronglyMeasurable (by unfold bestFlow stiffness; /-> ⊢ AEMeasurable (fun k => (amplitude r ‖k‖ (m k / ↑S) (s + 1) - amplitude r ‖k‖ (m k / ↑S) s) / (‖k‖ ^ 2 + r * (amplitude r ‖k‖ (m k / ↑S) s ^ 2 + amplitude r ‖k‖ (m k / ↑S) (s + 1) ^ 2) / 2)) volume -/ fun_prop)
  refine ⟨fun k l eq => by rw [eq, hm.round k l eq], measurable, ?_, ?_⟩
  --> ⊢ MemLp (fun k => ‖k‖ * bestFlow r ‖k‖ (m k / ↑S) s) 2 volume
  · exact (memLp_two_iff_integrable_sq (by fun_prop)).2 <| (hm.inverse.const_mul _).mono_nonneg
      (by fun_prop) (.of_forall fun _ => sq_nonneg _) (.of_forall (hm.fall_le hr S s))
  --> ⊢ MemLp (fun k => ‖k‖ ^ 2 * bestFlow r ‖k‖ (m k / ↑S) s) 2 volume
  · refine ((hm.memLp_amplitude hr S (s + 1)).sub (hm.memLp_amplitude hr S s)).of_le (by fun_prop)
      (.of_forall fun k => ?_)
    --> k : Point d
    --> ⊢ ‖…‖ ≤ ‖((fun k => amplitude r ‖k‖ (m k / ↑S) (s + 1)) - fun k => amplitude r ‖k‖ (m k / ↑S) s) k‖
    rw [Pi.sub_apply, ← bestFlow_mul hr, mul_comm, norm_mul, norm_mul]
    --> ⊢ ‖bestFlow r ‖k‖ (m k / ↑S) s‖ * ‖‖k‖ ^ 2‖ ≤ ‖bestFlow r ‖k‖ (m k / ↑S) s‖ * ‖stiffness r ‖k‖ (m k / ↑S) s‖
    gcongr
    --> ⊢ ‖‖k‖ ^ 2‖ ≤ ‖stiffness r ‖k‖ (m k / ↑S) s‖
    exact abs_le_abs_of_nonneg (sq_nonneg _) (le_add_of_nonneg_right (by positivity))

/-- We add up a wave's costs in `S` stages, and solve for its pulls. -/
theorem pulls_le (hS : 0 < S) (many : harmonic S / S ≤ ε) (k : Point d) :
    letI a := amplitude r ‖k‖ (m k / S)
    letI c := bestFlow r ‖k‖ (m k / S)
    ∑ s : Fin S × Fin 2, (‖k‖ * c s.1 * a (s.1 + s.2)) ^ 2 ≤ 2 * (1 + ε) ^ 2 / (S + 1) * m k ^ 2 -
      2 / r * ∑ s ∈ range S, (a (s + 1) - a s - ‖k‖ ^ 2 * c s) ^ 2 := by
  have one : (1 : ℝ) ≤ harmonic S := by
    obtain ⟨n, rfl⟩ := Nat.exists_eq_add_one.2 hS
    --> n : ℕ;  hS : 0 < n + 1;  many : ↑(harmonic (n + 1)) / ↑(n + 1) ≤ ε  ⊢ 1 ≤ ↑(harmonic (n + 1))
    simp [harmonic, sum_range_succ']
    --> ⊢ 0 ≤ ∑ x ∈ range n, (↑x + 1 + 1)⁻¹
    positivity
  have factor : (1 + 1 / S) * (1 + harmonic S / S) ≤ (1 + ε) ^ 2 := by grw [← many, sq]; /-> ⊢ (1 + 1 / ↑S) * (1 + ↑(harmonic S) / ↑S) ≤ (1 + ↑(harmonic S) / ↑S) * (1 + ↑(harmonic S) / ↑S) -/ gcongr
  have total := sum_le_sum (s := univ) fun (s : Fin S) _ =>
    wave_cost_le (μ := m k / S) hr (norm_nonneg k) (by positivity [hm.nonneg k]) s
  --> total : ∑ i, ((amplitude r ‖k‖ (m k / ↑S) (↑i + 1) - amplitude r ‖k‖ (m k / ↑S) ↑i - ‖k‖ ^ 2 * bestFlow r ‖k‖ (m k / ↑S) ↑i) ^ 2 + r / 2 * ∑ e, (‖k‖ * bestFlow r ‖k‖ (m k / ↑S) ↑i * amplitude r ‖k‖ (m k / ↑S) (↑i + ↑e)) ^ 2) ≤ ∑ i, r * (m k / ↑S) ^ 2 * (1 + 1 / (↑↑i + 1))
  have count : ∑ s : Fin S, (1 + 1 / (s + 1 : ℝ)) = S + harmonic S := by
    simp [sum_add_distrib, harmonic, sum_range]
  rw [sum_add_distrib, ← mul_sum, ← mul_sum, count] at total
  --> total : ∑ x, (amplitude r ‖k‖ (m k / ↑S) (↑x + 1) - amplitude r ‖k‖ (m k / ↑S) ↑x - ‖k‖ ^ 2 * bestFlow r ‖k‖ (m k / ↑S) ↑x) ^ 2 + r / 2 * ∑ i, … ≤ r * (m k / ↑S) ^ 2 * (↑S + ↑(harmonic S))
  grw [Fintype.sum_prod_type, sum_range, ← factor]
  --> ⊢ ∑ x, ∑ y, (‖k‖ * bestFlow r ‖k‖ (m k / ↑S) ↑(x, y).1 * amplitude r ‖k‖ (m k / ↑S) (↑(x, y).1 + ↑(x, y).2)) ^ 2 ≤ 2 * ((1 + 1 / ↑S) * (1 + ↑(harmonic S) / ↑S)) / (↑S + 1) * m k ^ 2 - 2 / r * ∑ i, (amplitude r ‖k‖ (m k / ↑S) (↑i + 1) - amplitude r ‖k‖ (m k / ↑S) ↑i - ‖k‖ ^ 2 * bestFlow r ‖k‖ (m k / ↑S) ↑i) ^ 2
  linear_combination (norm := exact le_of_eq (by field)) 2 / r * total

/-- The share falls little in the first `n` of them. -/
theorem sum_fall_le [NeZero d] (hS : 0 < S) {n : ℕ} (le : n ≤ S) :
    ∑ s ∈ range n, (∫ k, (‖k‖ * bestFlow r ‖k‖ (m k / S) s) ^ 2) / (d * (S + 1 : ℝ)⁻¹) ≤
      4 * harmonic S * ∫ k, m k / ‖k‖ := by
  have nonneg : 0 ≤ ∫ k, m k / ‖k‖ := integral_nonneg fun k => by positivity [hm.nonneg k]
  refine (sum_le_sum_of_subset_of_nonneg (range_mono le) fun _ _ _ => by positivity).trans ?_
  --> ⊢ ∑ i ∈ range S, (∫ (k : Point d), (‖k‖ * bestFlow r ‖k‖ (m k / ↑S) i) ^ 2) / (↑d * (↑S + 1)⁻¹) ≤ …
  push_cast [harmonic, mul_sum, sum_mul]
  --> ⊢ … ≤ ∑ i ∈ range S, 4 * (↑i + 1)⁻¹ * ∫ (k : Point d), m k / ‖k‖
  refine sum_le_sum fun s _ => ?_
  --> s : ℕ;  x✝ : s ∈ range S
  --> ⊢ (∫ (k : Point d), (‖k‖ * bestFlow r ‖k‖ (m k / ↑S) s) ^ 2) / (↑d * (↑S + 1)⁻¹) ≤ 4 * (↑s + 1)⁻¹ * ∫ (k : Point d), m k / ‖k‖
  grw [integral_mono (hm.isCurrent hr S s).first.integrable_sq (hm.inverse.const_mul _)
    (hm.fall_le hr S s), integral_const_mul, ← show (1 : ℝ) ≤ d from mod_cast NeZero.pos d]
  --> ⊢ (2 / ↑S / (↑s + 1) * ∫ (a : Point d), m a / ‖a‖) / (1 * (↑S + 1)⁻¹) ≤ …
  field_simp
  --> ⊢ (2 * ∫ (a : Point d), m a / ‖a‖) * (↑S + 1) ≤ (↑S * ∫ (a : Point d), m a / ‖a‖) * 4
  nlinarith [show (1 : ℝ) ≤ S from mod_cast hS]

/-- Bogoliubov's schedule, with `S` equal stages. -/
noncomputable def schedule [NeZero d] (hS : 0 < S) (weak : 16 * harmonic S * ∫ k, m k / ‖k‖ < 1) :
    Schedule d (Waves d) :=
  let a s k := amplitude r ‖k‖ (m k / S) s
  let c s k := bestFlow r ‖k‖ (m k / S) s
  { stages := S
    cloud s := cloudOf (hm.memLp_amplitude hr S s)
    current s := currentOf (c s)
    share n := 1 / 4 - ∑ s ∈ range n, (∫ k, (‖k‖ * c s k) ^ 2) / (d * (S + 1 : ℝ)⁻¹)
    time _ := (S + 1)⁻¹
    cost s := (S + 1) * ∫ k, (a (s + 1) k - a s k - ‖k‖ ^ 2 * c s k) ^ 2
    cloud_zero := cloudOf_eq_zero _ (by simp [amplitude])
    share_zero := by simp
    short := by simp [field]
    isStage s lt := (hm.isCurrent hr S s).isStage _ _ (by positivity)
      (by linarith [hm.sum_fall_le hr hS (n := s + 1) lt]) (by rw [div_inv_eq_mul, mul_comm])
      (by simp [sum_range_succ, c]) }

variable [NeZero d] (hS : 0 < S) (weak : 16 * harmonic S * ∫ k, m k / ‖k‖ ≤ ε) (hε : ε < 1)

/-- In its repulsion, we replace every share by the least. -/
theorem repulsion_le (x y : Point d) : letI P := hm.schedule hr hS (weak.trans_lt hε)
    P.repulsion S x y ≤ 2 * (S + 1) / (1 - ε) *
      ∑ s : Fin S × Fin 2, pullSq (P.current s.1) x (P.cloud (s.1 + s.2) y) := by
  have rest := sub_pos.2 hε
  --> rest : 0 < 1 - ε
  have share (n) (le : n ≤ S) : (1 - ε) / 4 ≤ (hm.schedule hr hS (weak.trans_lt hε)).share n :=
    le_sub_comm.2 (by linarith [hm.sum_fall_le hr hS le])
  rw [Schedule.repulsion, sum_range, Fintype.sum_prod_type, mul_sum]
  refine sum_le_sum fun s _ => ?_
  --> s : Fin S;  x✝ : s ∈ univ  ⊢ (long)
  change _ / (2 * (S + 1 : ℝ)⁻¹) ≤ _
  --> ⊢ (pullSq ((hm.schedule hr hS ⋯).current ↑s) x (((hm.schedule hr hS ⋯).cloud ↑s) y) / (hm.schedule hr hS ⋯).share ↑s + pullSq ((hm.schedule hr hS ⋯).current ↑s) x (((hm.schedule hr hS ⋯).cloud (↑s + 1)) y) / (hm.schedule hr hS ⋯).share (↑s + 1)) / (2 * (↑S + 1)⁻¹) ≤ 2 * (↑S + 1) / (1 - ε) * ∑ y_1, pullSq ((hm.schedule hr hS ⋯).current ↑(s, y_1).1) x (((hm.schedule hr hS ⋯).cloud (↑(s, y_1).1 + ↑(s, y_1).2)) y)
  grw [← share s s.2.le, ← share (s + 1) s.2, Fin.sum_univ_two]
  --> ⊢ (… / ((1 - ε) / 4) + … / ((1 - ε) / 4)) / (2 * (↑S + 1)⁻¹) ≤ 2 * (↑S + 1) / (1 - ε) * (pullSq ((hm.schedule hr hS ⋯).current ↑(s, 0).1) x (((hm.schedule hr hS ⋯).cloud (↑(s, 0).1 + ↑(s, 0).2)) y) + pullSq ((hm.schedule hr hS ⋯).current ↑(s, 1).1) x (((hm.schedule hr hS ⋯).cloud (↑(s, 1).1 + ↑(s, 1).2)) y))
  exact le_of_eq (by simp; /-> ⊢ … = 2 * (↑S + 1) / (1 - ε) * (pullSq ((hm.schedule hr hS ⋯).current ↑s) x (((hm.schedule hr hS ⋯).cloud ↑s) y) + pullSq ((hm.schedule hr hS ⋯).current ↑s) x (((hm.schedule hr hS ⋯).cloud (↑s + 1)) y)) -/ field)

/-- Some `W` lies above that repulsion, and its mean field completes Bogoliubov's energy. -/
theorem exists_repulsion (many : harmonic S / S ≤ ε) :
    letI P := hm.schedule hr hS (weak.trans_lt hε)
    ∃ W G, HasSpectrum W G ∧ (∀ k, G k ≤ 4 * ((1 + ε) ^ 2 / (1 - ε)) * correlation m k) ∧
      (∀ x y, P.repulsion S x y ≤ W (x - y)) ∧ Integrable W ∧
      ∑ s ∈ range S, P.cost s + r / (4 * (2 * π) ^ d) * ∫ x, W x ≤
        (1 + ε) ^ 2 / (1 - ε) * r * ∫ k, m k ^ 2 := by
  have rest := sub_pos.2 hε
  --> rest : 0 < 1 - ε
  have nonneg : 0 ≤ ε := le_trans (by positivity [harmonic_pos hS.ne']) many
  have clouds := hm.memLp_amplitude hr S
  --> clouds : ∀ (s : ℕ), MemLp (fun k => amplitude r ‖k‖ (m k / ↑S) s) 2 volume
  obtain ⟨W, G, spectrum, below, above, int, mean⟩ := exists_above_pulls (ι := Fin S × Fin 2)
    (fun s => hm.isCurrent hr S s.1) (fun s => clouds (s.1 + s.2)) hm.square hm.nonneg
    (by positivity) fun k => (hm.pulls_le hr hS many k).trans (sub_le_self _ (by positivity))
  --> W G : Point d → ℝ;  spectrum : HasSpectrum W G
  --> below : ∀ (k : Point d), G k ≤ 2 * (1 + ε) ^ 2 / (↑S + 1) * correlation m k
  --> above : ∀ (x y : Point d), ∑ s, pullSq (currentOf fun k => bestFlow r ‖k‖ (m k / ↑S) ↑s.1) x ((cloudOf ⋯) y) ≤ W (x - y)
  --> int : Integrable W volume
  --> mean : ∫ (r : Point d), W r ≤ (2 * π) ^ d * ∫ (k : Point d), ∑ s, (‖k‖ * bestFlow r ‖k‖ (m k / ↑S) ↑s.1 * amplitude r ‖k‖ (m k / ↑S) (↑s.1 + ↑s.2)) ^ 2
  refine ⟨_, _, spectrum.const_mul (2 * (S + 1) / (1 - ε)), fun k => ?_, fun x y => ?_,
    int.const_mul _, ?_⟩
  --> k : Point d  ⊢ 2 * (↑S + 1) / (1 - ε) * G k ≤ 4 * ((1 + ε) ^ 2 / (1 - ε)) * correlation m k
  · grw [below]
    --> ⊢ 2 * (↑S + 1) / (1 - ε) * (2 * (1 + ε) ^ 2 / (↑S + 1) * correlation m k) ≤ …
    exact le_of_eq (by field)
  --> x y : Point d  ⊢ (hm.schedule hr hS ⋯).repulsion S x y ≤ 2 * (↑S + 1) / (1 - ε) * W (x - y)
  · exact (hm.repulsion_le hr hS weak hε x y).trans (by gcongr; /-> ⊢ ∑ s, pullSq ((hm.schedule hr hS ⋯).current ↑s.1) x (((hm.schedule hr hS ⋯).cloud (↑s.1 + ↑s.2)) y) ≤ W (x - y) -/ exact above x y)
  --> ⊢ … + r / (4 * (2 * π) ^ d) * ∫ (x : Point d), 2 * (↑S + 1) / (1 - ε) * W x ≤ …
  · have sources (s) (_ : s ∈ range S) :=
      (((clouds (s + 1)).sub (clouds s)).sub (hm.isCurrent hr S s).second).integrable_sq
    --> sources : ∀ s ∈ range S, Integrable (fun x => (((fun k => amplitude r ‖k‖ (m k / ↑S) (s + 1)) - fun k => amplitude r ‖k‖ (m k / ↑S) s) - fun k => ‖k‖ ^ 2 * bestFlow r ‖k‖ (m k / ↑S) s) x ^ 2) volume
    simp only [Pi.sub_apply] at sources
    --> sources : ∀ s ∈ range S, Integrable (fun x => (amplitude r ‖x‖ (m x / ↑S) (s + 1) - amplitude r ‖x‖ (m x / ↑S) s - ‖x‖ ^ 2 * bestFlow r ‖x‖ (m x / ↑S) s) ^ 2) volume
    have whole := hm.square.integrable_sq.const_mul (2 * (1 + ε) ^ 2 / (S + 1))
    --> whole : Integrable (fun x => 2 * (1 + ε) ^ 2 / (↑S + 1) * m x ^ 2) volume
    have part := (integrable_finsetSum _ sources).const_mul (2 / r)
    --> part : Integrable (fun x => 2 / r * ∑ i ∈ range S, (amplitude r ‖x‖ (m x / ↑S) (i + 1) - amplitude r ‖x‖ (m x / ↑S) i - ‖x‖ ^ 2 * bestFlow r ‖x‖ (m x / ↑S) i) ^ 2) volume
    grw [integral_const_mul, mean, integral_mono_of_nonneg (.of_forall fun k => by positivity)
      (whole.sub' part) (.of_forall (hm.pulls_le hr hS many)), integral_sub whole part]
    --> ⊢ … + r / (4 * (2 * π) ^ d) * (2 * (↑S + 1) / (1 - ε) * ((2 * π) ^ d * ((∫ (a : Point d), 2 * (1 + ε) ^ 2 / (↑S + 1) * m a ^ 2) - ∫ (a : Point d), 2 / r * ∑ i ∈ range S, (amplitude r ‖a‖ (m a / ↑S) (i + 1) - amplitude r ‖a‖ (m a / ↑S) i - ‖a‖ ^ 2 * bestFlow r ‖a‖ (m a / ↑S) i) ^ 2))) ≤ …
    simp only [integral_const_mul, integral_finsetSum _ sources, schedule, ← mul_sum]
    --> ⊢ ((↑S + 1) * ∑ i ∈ range S, ∫ (k : Point d), (amplitude r ‖k‖ (m k / ↑S) (i + 1) - amplitude r ‖k‖ (m k / ↑S) i - ‖k‖ ^ 2 * bestFlow r ‖k‖ (m k / ↑S) i) ^ 2) + r / (4 * (2 * π) ^ d) * (2 * (↑S + 1) / (1 - ε) * ((2 * π) ^ d * ((2 * (1 + ε) ^ 2 / (↑S + 1) * ∫ (a : Point d), m a ^ 2) - 2 / r * ∑ i ∈ range S, ∫ (a : Point d), …))) ≤ (1 + ε) ^ 2 / (1 - ε) * r * ∫ (a : Point d), m a ^ 2
    grw [le_div_self (a := ∑ _ ∈ _, _) (by positivity) rest (sub_le_self 1 nonneg)]
    --> ⊢ (↑S + 1) * ((∑ x ∈ range S, ∫ (k : Point d), (amplitude r ‖k‖ (m k / ↑S) (x + 1) - amplitude r ‖k‖ (m k / ↑S) x - ‖k‖ ^ 2 * bestFlow r ‖k‖ (m k / ↑S) x) ^ 2) / (1 - ε)) + … ≤ …
    exact le_of_eq (by field)

include hS weak hε in
/-- **Bogoliubov's energy is nearly a lower bound**, for any interaction `f` of positive type. We
must add a *reserve* `R`, which is of second order, and costs its self-energy. Any further repulsion
`w` costs its mean field. -/
theorem gasAtLeast (many : harmonic S / S ≤ ε) (volume : cellVolume e = 4 * (2 * π) ^ d / r)
    (hf : HasSpectrum f fun k => m k * (2 * ‖k‖ + r * m k)) (hR : HasSpectrum R G)
    (reserve : ∀ᵐ k, 4 * ((1 + ε) ^ 2 / (1 - ε)) * correlation m k ≤ G k) (even : v.Even)
    (hw : Integrable w) (split : ∀ x ≠ 0, v x = f x + R x + w x ∧ 0 ≤ w x)
    (hb : b < -((1 + ε) ^ 2 / (1 - ε) * r * (∫ k, m k ^ 2) + R 0 + (∫ x, w x) / cellVolume e) / 2) :
    GasAtLeast v e b := by
  obtain ⟨W, _, spectrum, below, above, int, cost⟩ := hm.exists_repulsion hr hS weak hε many
  --> W : Point d → ℝ;  spectrum : HasSpectrum W w✝
  --> below : ∀ (k : Point d), w✝ k ≤ 4 * ((1 + ε) ^ 2 / (1 - ε)) * correlation m k
  --> above : ∀ (x y : Point d), (hm.schedule hr hS ⋯).repulsion S x y ≤ W (x - y)
  --> int : Integrable W MeasureTheory.volume
  --> cost : ∑ s ∈ range S, (hm.schedule hr hS ⋯).cost s + r / (4 * (2 * π) ^ d) * ∫ (x : Point d), W x ≤ (1 + ε) ^ 2 / (1 - ε) * r * ∫ (k : Point d), m k ^ 2
  let P := hm.schedule hr hS (weak.trans_lt hε)
  have whole := hm.memLp_amplitude hr S S
  --> whole : MemLp (fun k => amplitude r ‖k‖ (m k / ↑S) S) 2 MeasureTheory.volume
  have fits : P.Fits v f (fun x => W x + w x) fun x => R x + -1 * W x :=
    { even, decay := hf.tendsto_zero, integrable := int.add hw
      split x hx := by linarith [split x hx]
      overlap x y := inner_cloudOf whole whole x y <| hf.congr_ae <| .of_forall fun k => by
        --> x y k : Point d
        --> ⊢ m k * (2 * ‖k‖ + r * m k) = amplitude r ‖k‖ (m k / ↑S) S * amplitude r ‖k‖ (m k / ↑S) S
        rw [← sq, amplitude_sq hr (norm_nonneg k) (by positivity [hm.nonneg k])]
        --> ⊢ m k * (2 * ‖k‖ + r * m k) = ↑S * (m k / ↑S) * (2 * ‖k‖ + r * (↑S * (m k / ↑S)))
        field
      pays x y ne := le_add_of_le_of_nonneg (above x y) (split _ (sub_ne_zero.2 ne)).2
      positive :=
        ⟨_, hR.add (spectrum.const_mul _), reserve.mono fun k _ => by linarith [below k]⟩ }
  refine fits.gasAtLeast (by rw [volume]; positivity) (hb.trans_le ?_)
  --> ⊢ -(((1 + ε) ^ 2 / (1 - ε) * r * ∫ (k : Point d), m k ^ 2) + R 0 + (∫ (x : Point d), w x) / cellVolume e) / 2 ≤ -(∑ s ∈ range P.stages, P.cost s + (∫ (r : Point d), W r + w r) / cellVolume e + (R 0 + -1 * W 0)) / 2
  have peak := (P.repulsion_nonneg 0 0).trans (above 0 0)
  --> peak : 0 ≤ W (0 - 0)
  rw [sub_self] at peak
  --> peak : 0 ≤ W 0
  rw [integral_add int hw, volume, show P.stages = S from rfl]
  --> ⊢ -(… + (∫ (x : Point d), w x) / (4 * (2 * π) ^ d / r)) / 2 ≤ -(∑ s ∈ range S, P.cost s + (∫ (a : Point d), W a ∂MeasureTheory.volume + ∫ (a : Point d), w a ∂MeasureTheory.volume) / (4 * (2 * π) ^ d / r) + (R 0 + -1 * W 0)) / 2
  linear_combination (norm := exact le_of_eq (by simp only [P]; field)) (cost + peak) / 2

end IsDepth

end Jellium.Reveal

end Reveal.Bogoliubov

section Reveal.Reserve

/-! # A reserve within `1 / r`

The kernel `1 / r` is an integral of Gaussians. We set aside a small part of each, to pay for the
fluctuations of a schedule's repulsion. The dimension is `n + 2`. -/

open Filter MeasureTheory Real Set
open scoped Nat

namespace Jellium.Reveal

variable {n d : ℕ} {δ : ℝ → ℝ} {p q K : ℝ}

/-- At a fixed wave number, the spectra of all the Gaussians are bounded. -/
theorem integrableOn_gaussianSpectrum {s : Set ℝ} (hδ : IntegrableOn δ s) (hq : 0 < q) :
    IntegrableOn (fun t => δ t * gaussianSpectrum d t q) s := by
  have measurable : Measurable (gaussianSpectrum d · q) := by unfold gaussianSpectrum; /-> ⊢ Measurable fun x => (2 * √π * x)⁻¹ ^ d * rexp (-(q / (2 * x)) ^ 2) -/ fun_prop
  refine hδ.mul_bdd (c := (√π * q)⁻¹ ^ d * (d ! * exp 1)) measurable.aestronglyMeasurable
    (.of_forall fun t => ?_)
  --> t : ℝ  ⊢ ‖gaussianSpectrum d t q‖ ≤ (√π * q)⁻¹ ^ d * (↑d ! * rexp 1)
  rw [gaussianSpectrum, show (2 * √π * t)⁻¹ = (√π * q)⁻¹ * (q / (2 * t)) by field_simp]
  --> ⊢ ‖((√π * q)⁻¹ * (q / (2 * t))) ^ d * rexp (-(q / (2 * t)) ^ 2)‖ ≤ (√π * q)⁻¹ ^ d * (↑d ! * rexp 1)
  generalize q / (2 * t) = x
  --> x : ℝ  ⊢ ‖((√π * q)⁻¹ * x) ^ d * rexp (-x ^ 2)‖ ≤ (√π * q)⁻¹ ^ d * (↑d ! * rexp 1)
  grw [mul_pow, mul_assoc, norm_mul, norm_of_nonneg (by positivity), norm_mul, norm_pow,
    (div_le_iff₀' (by positivity)).1 (pow_div_factorial_le_exp _ (norm_nonneg x) d),
    norm_of_nonneg (exp_nonneg _), mul_assoc, ← exp_add, norm_eq_abs]
  --> ⊢ (√π * q)⁻¹ ^ d * (↑d ! * rexp (|x| + -x ^ 2)) ≤ (√π * q)⁻¹ ^ d * (↑d ! * rexp 1)
  gcongr
  --> ⊢ |x| + -x ^ 2 ≤ 1
  nlinarith [sq_abs x]

/-- A weight for the Gaussians, which falls as they get narrower. -/
structure IsProfile (δ : ℝ → ℝ) : Prop where
  nonneg : ∀ t ≥ 0, 0 ≤ δ t
  falls : AntitoneOn δ (Ici 0)
  integrable : IntegrableOn δ (Ioi 0)

/-- The constant in the next two estimates. -/
noncomputable abbrev reserveFactor (n : ℕ) : ℝ := 2 * exp 4 * (2 * √π) ^ (n + 2)

/-- We bound their spectrum by the Gaussians from `p / 2` to `p`. -/
theorem IsProfile.le_spectrum (h : IsProfile δ) (hq : 0 < q) (le : q ≤ 2 * p) :
    δ p / p ^ (n + 1) ≤ reserveFactor n * ∫ t in Ioi 0, δ t * gaussianSpectrum (n + 2) t q := by
  have hp : 0 < p := by linarith
  have int := integrableOn_gaussianSpectrum (d := n + 2) h.integrable hq
  --> int : IntegrableOn (fun t => δ t * gaussianSpectrum (n + 2) t q) (Ioi 0) volume
  have sub : Ioc (p / 2) p ⊆ Ioi 0 := by grind
  have least : ∀ t ∈ Ioc (p / 2) p,
      δ p * ((2 * √π * p)⁻¹ ^ (n + 2) * exp (-2 ^ 2)) ≤ δ t * gaussianSpectrum (n + 2) t q := by
    intro t ⟨low, high⟩
    --> t : ℝ;  low : p / 2 < t;  high : t ≤ p
    have ht : 0 < t := by linarith
    unfold gaussianSpectrum
    --> ⊢ … ≤ δ t * ((2 * √π * t)⁻¹ ^ (n + 2) * rexp (-(q / (2 * t)) ^ 2))
    gcongr
    --> ⊢ 0 ≤ δ t
    exacts [h.nonneg t ht.le, h.falls ht.le hp.le high, by field_simp; /-> ⊢ q ≤ 2 ^ 2 * t -/ linarith]
  have nonneg := ae_restrict_of_forall_mem (μ := volume) measurableSet_Ioi fun t ht =>
    mul_nonneg (h.nonneg t (le_of_lt ht)) (gaussianSpectrum_pos (d := n + 2) ht q).le
  --> nonneg : ∀ᵐ (x : ℝ) ∂volume.restrict (Ioi 0), 0 ≤ δ x * gaussianSpectrum (n + 2) x q
  grw [← setIntegral_mono_set (s := Ioc (p / 2) p) int nonneg (.of_forall sub),
    ← setIntegral_ge_of_const_le_real measurableSet_Ioc (by simp) least (int.mono_set sub),
    volume_real_Ioc_of_le (half_le_self hp.le), inv_pow, mul_pow _ p, exp_neg]
  --> ⊢ δ p / p ^ (n + 1) ≤ reserveFactor n * (δ p * (((2 * √π) ^ (n + 2) * p ^ (n + 2))⁻¹ * (rexp (2 ^ 2))⁻¹) * (p - p / 2))
  exact le_of_eq (by norm_num [reserveFactor]; /-> ⊢ δ p / p ^ (n + 1) = 2 * rexp 4 * (2 * √π) ^ (n + 2) * (δ p * ((p ^ (n + 2))⁻¹ * ((2 * √π) ^ (n + 2))⁻¹ * (rexp 4)⁻¹) * (p - p / 2)) -/ field)

/-- So if a profile bounds the depths, then a multiple of it is a large enough reserve. -/
theorem IsProfile.correlation_le (h : IsProfile δ) {m : Point (n + 2) → ℝ} {k : Point (n + 2)}
    (measurable : AEStronglyMeasurable m) (nonneg : ∀ p, 0 ≤ m p)
    (le : ∀ p ≠ 0, m p ≤ δ ‖p‖ / ‖p‖ ^ (n + 1)) (hk : k ≠ 0) :
    correlation m k ≤ 2 * reserveFactor n ^ 2 * (∫ t in Ioi 0, δ t) *
      ∫ t in Ioi 0, δ t * gaussianSpectrum (n + 2) t ‖k‖ := by
  have far {k : Point (n + 2)} (hk : k ≠ 0) (p : Point (n + 2)) (near : ‖k‖ ≤ 2 * ‖p‖) :=
    (le p (by rintro rfl; simp [hk] at near)).trans (h.le_spectrum (norm_pos_iff.2 hk) near)
  --> far : ∀ {k : Point (n + 2)}, k ≠ 0 → ∀ (p : Point (n + 2)), ‖k‖ ≤ 2 * ‖p‖ → m p ≤ reserveFactor n * ∫ (t : ℝ) in Ioi 0, δ t * gaussianSpectrum (n + 2) t ‖k‖
  have self {k} (hk : k ≠ 0) := far hk k (by linarith [norm_nonneg k])
  --> self : ∀ {k : Point (n + 2)}, k ≠ 0 → m k ≤ reserveFactor n * ∫ (t : ℝ) in Ioi 0, δ t * gaussianSpectrum (n + 2) t ‖k‖
  obtain ⟨int, eq⟩ :=
    (hasSpectrum_mixture (d := n + 2) le_rfl h.integrable).const_mul (reserveFactor n)
  --> int : Integrable (fun k => reserveFactor n * ∫ (t : ℝ) in Ioi 0, δ t * gaussianSpectrum (n + 2) t ‖k‖) volume
  --> eq : ∀ (r : Point (n + 2)), reserveFactor n * ∫ (t : ℝ) in Ioi 0, δ t * rexp (-t ^ 2 * ‖r‖ ^ 2) = ∫ (k : Point (n + 2)), (reserveFactor n * ∫ (t : ℝ) in Ioi 0, δ t * gaussianSpectrum (n + 2) t ‖k‖) * cos (inner ℝ k r)
  have below := (volume.ae_ne 0).mono @self
  --> below : ∀ᵐ (x : Point (n + 2)), m x ≤ reserveFactor n * ∫ (t : ℝ) in Ioi 0, δ t * gaussianSpectrum (n + 2) t ‖x‖
  have total : ∫ p, m p ≤ reserveFactor n * ∫ t in Ioi 0, δ t :=
    (integral_mono_of_nonneg (.of_forall nonneg) int below).trans_eq (by simpa using (eq 0).symm)
  grw [correlation_le_of_far (int.mono_nonneg measurable (.of_forall nonneg) below) nonneg (far hk)]
  --> ⊢ 2 * (reserveFactor n * …) * ∫ (p : Point (n + 2)), m p ≤ (2 * reserveFactor n ^ 2 * ∫ (t : ℝ) in Ioi 0, δ t) * ∫ (t : ℝ) in Ioi 0, δ t * gaussianSpectrum (n + 2) t ‖k‖
  linarith [mul_le_mul_of_nonneg_left total ((nonneg k).trans (self hk))]

section Rest

variable (int : IntegrableOn δ (Ioi 0)) (part : ∀ t > 0, δ t ∈ Icc 0 (2 / √π)) (hK : 0 < K)

include part

/-- If we take out the weights `δ`, then what is left lies between nothing and the whole. -/
theorem integral_rest {s : Set ℝ} (hs : MeasurableSet s) (sub : s ⊆ Ioi 0) {g : ℝ → ℝ}
    (hg : ∀ t > 0, 0 ≤ g t) : 0 ≤ ∫ t in s, (2 / √π - δ t) * g t ∧ (IntegrableOn (2 / √π * g ·) s →
      ∫ t in s, (2 / √π - δ t) * g t ≤ 2 / √π * ∫ t in s, g t) := by
  have pos := ae_restrict_of_forall_mem (μ := volume) hs sub
  --> pos : ∀ᵐ (x : ℝ) ∂volume.restrict s, x ∈ Ioi 0
  have nonneg := pos.mono fun t ht => mul_nonneg (sub_nonneg.2 (part t ht).2) (hg t ht)
  --> nonneg : ∀ᵐ (x : ℝ) ∂volume.restrict s, 0 ≤ (2 / √π - δ x) * g x
  exact ⟨integral_nonneg_of_ae nonneg, fun int => (integral_mono_of_nonneg nonneg int <| pos.mono
    fun t ht => by nlinarith [(part t ht).1, hg t ht]).trans_eq (integral_const_mul ..)⟩

include int hK

/-- So the narrow Gaussians that are left add up to less than Ewald's short-range kernel. -/
theorem narrow_rest_mem {x : Point d} (hx : x ≠ 0) :
    coulombKernel x - ((∫ t in Ioc 0 K, (2 / √π - δ t) * exp (-t ^ 2 * ‖x‖ ^ 2)) +
      ∫ t in Ioi 0, δ t * exp (-t ^ 2 * ‖x‖ ^ 2)) ∈ Icc 0 (ewaldShort K x) := by
  have whole : Integrable fun t : ℝ => 2 / √π * exp (-t ^ 2 * ‖x‖ ^ 2) := .const_mul
    (by simpa [mul_comm] using integrable_exp_neg_mul_sq (b := ‖x‖ ^ 2) (by positivity)) _
  have aside : IntegrableOn (fun t => δ t * exp (-t ^ 2 * ‖x‖ ^ 2)) (Ioi 0) :=
    int.mul_bdd (c := 1) (by fun_prop) (.of_forall fun t => by simp; /-> t : ℝ  ⊢ 0 ≤ t ^ 2 * ‖x‖ ^ 2 -/ positivity)
  have rest := setIntegral_sdiff (t := Ioc 0 K) measurableSet_Ioc
    (Integrable.sub' whole.integrableOn aside) Ioc_subset_Ioi_self
  --> rest : ∫ (x_1 : ℝ) in Ioi 0 \ Ioc 0 K, 2 / √π * rexp (-x_1 ^ 2 * ‖x‖ ^ 2) - δ x_1 * rexp (-x_1 ^ 2 * ‖x‖ ^ 2) ∂volume = ∫ (x_1 : ℝ) in Ioi 0, 2 / √π * rexp (-x_1 ^ 2 * ‖x‖ ^ 2) - δ x_1 * rexp (-x_1 ^ 2 * ‖x‖ ^ 2) ∂volume - ∫ (x_1 : ℝ) in Ioc 0 K, 2 / √π * rexp (-x_1 ^ 2 * ‖x‖ ^ 2) - δ x_1 * rexp (-x_1 ^ 2 * ‖x‖ ^ 2) ∂volume
  rw [Ioi_sdiff_Ioc, max_eq_right hK.le, integral_sub whole.integrableOn aside, integral_const_mul,
    ← coulombBand, ← coulombKernel_eq_coulombBand] at rest
  --> rest : ∫ (x_1 : ℝ) in Ioi K, … ∂volume = (coulombKernel x - ∫ (a : ℝ) in Ioi 0, δ a * rexp (-a ^ 2 * ‖x‖ ^ 2)) - …
  simp only [← sub_mul] at rest
  --> rest : ∫ (x_1 : ℝ) in Ioi K, (2 / √π - δ x_1) * rexp (-x_1 ^ 2 * ‖x‖ ^ 2) ∂volume = … - ∫ (x_1 : ℝ) in Ioc 0 K, (2 / √π - δ x_1) * rexp (-x_1 ^ 2 * ‖x‖ ^ 2) ∂volume
  rw [sub_add_eq_sub_sub_swap, ← rest]
  --> ⊢ ∫ (x_1 : ℝ) in Ioi K, (2 / √π - δ x_1) * rexp (-x_1 ^ 2 * ‖x‖ ^ 2) ∂volume ∈ Icc 0 (ewaldShort K x)
  exact (integral_rest part measurableSet_Ioi (Ioi_subset_Ioi hK.le) fun _ _ => exp_nonneg _)
    |>.imp_right (· whole.integrableOn)

/-- **We cut `1 / r` into three**: wide Gaussians `f`, the reserve, and narrow Gaussians `w`. -/
theorem exists_split : ∃ (f w : Point (n + 2) → ℝ) (F : ℝ → ℝ), HasSpectrum f (F ‖·‖) ∧
    (∀ q, 0 ≤ F q) ∧ (∀ q > 0, F q ≤ ewaldSpectrum n K q) ∧ Measurable w ∧ ∀ x ≠ 0,
      w x ∈ Icc 0 (ewaldShort K x) ∧
        coulombKernel x = f x + (∫ t in Ioi 0, δ t * exp (-t ^ 2 * ‖x‖ ^ 2)) + w x := by
  have sub : Ioc 0 K ⊆ Ioi 0 := Ioc_subset_Ioi_self
  have hf :=
    hasSpectrum_mixture (d := n + 2) sub ((integrable_const (2 / √π)).sub' (int.mono_set sub))
  --> hf : HasSpectrum (fun r => ∫ (t : ℝ) in Ioc 0 K, (2 / √π - δ t) * rexp (-t ^ 2 * ‖r‖ ^ 2)) fun k => ∫ (t : ℝ) in Ioc 0 K, (2 / √π - δ t) * gaussianSpectrum (n + 2) t ‖k‖
  have waves (q) :=
    integral_rest part measurableSet_Ioc sub fun t ht => (gaussianSpectrum_pos (d := n + 2) ht q).le
  --> waves : ∀ (q : ℝ), 0 ≤ ∫ (t : ℝ) in Ioc 0 K, (2 / √π - δ t) * gaussianSpectrum (n + 2) t q ∧ (IntegrableOn (fun x => 2 / √π * gaussianSpectrum (n + 2) x q) (Ioc 0 K) volume → ∫ (t : ℝ) in Ioc 0 K, (2 / √π - δ t) * gaussianSpectrum (n + 2) t q ≤ 2 / √π * ∫ (t : ℝ) in Ioc 0 K, gaussianSpectrum (n + 2) t q)
  refine ⟨_, _, _, hf, fun q => (waves q).1, fun q hq => ?_, (measurable_norm.const_div 1).fun_sub
    (hf.add (hasSpectrum_mixture le_rfl int)).continuous.measurable,
    fun x hx => ⟨narrow_rest_mem int part hK hx, (add_sub_cancel ..).symm⟩⟩
  --> q : ℝ;  hq : q > 0
  --> ⊢ ∫ (t : ℝ) in Ioc 0 K, (2 / √π - δ t) * gaussianSpectrum (n + 2) t q ≤ ewaldSpectrum n K q
  exact ewaldSpectrum_eq_integral n hK hq ▸
    (waves q).2 (integrableOn_gaussianSpectrum (integrable_const _) hq)

end Rest

/-- The profile that we need: it is flat up to `κ`, and then falls like `1 / t` up to `K`. -/
theorem isProfile_between {A κ : ℝ} (hA : 0 ≤ A) (hκ : 0 < κ) (hK : 0 < K) :
    IsProfile (fun t => A * K / ((t + κ) * (t + κ + K))) ∧
      ∫ t in Ioi 0, A * K / ((t + κ) * (t + κ + K)) = A * (log (κ + K) - log κ) := by
  have deriv (t) (ht : 0 ≤ t) : HasDerivAt (fun t => -A * (log (t + κ + K) - log (t + κ)))
      (A * K / ((t + κ) * (t + κ + K))) t :=
    have line := (hasDerivAt_id' t).add_const κ
    (((line.add_const K).log (by positivity)).sub (line.log (by positivity))).const_mul _
      |>.congr_deriv (by field)
  have lim := ((tendsto_log_comp_add_sub_log K).comp (tendsto_id.atTop_add tendsto_const_nhds :
    Tendsto (· + κ) atTop atTop)).const_mul (-A)
  --> lim : Tendsto (fun x => -A * ((fun x => log (x + K) - log x) ∘ fun x => id x + κ) x) atTop (nhds (-A * 0))
  have int := integrableOn_Ioi_deriv_of_nonneg' deriv (fun t (ht : 0 < t) => by positivity) lim
  --> int : IntegrableOn (fun x => A * K / ((x + κ) * (x + κ + K))) (Ioi 0) volume
  exact ⟨⟨fun t ht => by positivity, fun s (hs : 0 ≤ s) t (ht : 0 ≤ t) le => by gcongr, int⟩,
    by simpa using integral_Ioi_of_hasDerivAt_of_tendsto' deriv int lim⟩

end Jellium.Reveal

end Reveal.Reserve

section Reveal.Depths

/-! # The depths of the Coulomb gas

At the density `κ ^ (d + 1)`, the gas screens the waves with `‖k‖` below about `κ`. Beyond that,
their depths fall like `1 / ‖k‖ ^ d`, until we cut them off near `K`. The dimension is `n + 2`. -/

open Filter MeasureTheory Real Set

namespace Jellium.Reveal

variable {n : ℕ} {r q F κ K : ℝ}

/-! ## Coulomb's spectrum, and Ewald's -/

/-- The spectrum of `1 / r`. It is `1 / (2 π q)` in the plane, and `1 / (2 π² q²)` in space. -/
noncomputable def coulombSpectrum (n : ℕ) (q : ℝ) : ℝ :=
  Gamma ((n + 1) / 2) / (2 * √π ^ (n + 3)) / q ^ (n + 1)

theorem momentTail_le {a : ℝ} (n : ℕ) (ha : 0 ≤ a) : momentTail n a ≤ Gamma ((n + 1) / 2) / 2 := by
  refine (setIntegral_mono_set (integrable_moment n).integrableOn
    (ae_restrict_of_forall_mem measurableSet_Ioi fun s (_ : 0 < s) => by positivity)
    (Ioi_subset_Ioi ha).eventuallyLE).trans_eq ?_
  --> ⊢ ∫ (x : ℝ) in Ioi 0, x ^ n * rexp (-x ^ 2) = Gamma ((↑n + 1) / 2) / 2
  simpa [inv_mul_eq_div] using integral_rpow_mul_exp_neg_rpow (q := n) two_pos (by grind)

theorem ewaldSpectrum_le (hK : 0 < K) (hq : 0 < q) : ewaldSpectrum n K q ≤ coulombSpectrum n q := by
  grw [ewaldSpectrum, momentTail_le n (by positivity), coulombSpectrum]
  --> ⊢ Gamma ((↑n + 1) / 2) / 2 / (√π ^ (n + 3) * q ^ (n + 1)) ≤ Gamma ((↑n + 1) / 2) / (2 * √π ^ (n + 3)) / q ^ (n + 1)
  exact le_of_eq (by ring)

/-- Beyond the cut, it falls faster by at least one power. -/
theorem exists_ewaldSpectrum_le (n : ℕ) :
    ∃ c > 0, ∀ K > 0, ∀ q > 0, (K + q) * (q ^ (n + 1) * ewaldSpectrum n K q) ≤ K * c := by
  refine ⟨(Gamma ((n + 1) / 2) / 2 + 2 * (Gamma (((n + 1 : ℕ) + 1) / 2) / 2)) / √π ^ (n + 3),
    by positivity, fun K hK q hq => ?_⟩
  --> K : ℝ;  hK : K > 0;  q : ℝ;  hq : q > 0
  --> ⊢ … ≤ K * ((Gamma ((↑n + 1) / 2) / 2 + 2 * (Gamma ((↑(n + 1) + 1) / 2) / 2)) / √π ^ (n + 3))
  have ha : 0 ≤ q / 2 / K := by positivity
  have next : q / 2 / K * momentTail n (q / 2 / K) ≤ momentTail (n + 1) (q / 2 / K) := by
    rw [momentTail, ← integral_const_mul]
    --> ⊢ ∫ (a : ℝ) in Ioi (q / 2 / K), q / 2 / K * (a ^ n * rexp (-a ^ 2)) ≤ momentTail (n + 1) (q / 2 / K)
    refine setIntegral_mono_on ((integrable_moment n).const_mul _).integrableOn
      (integrable_moment _).integrableOn measurableSet_Ioi fun s (hs : _ < s) => ?_
    --> s : ℝ;  hs : q / 2 / K < s  ⊢ q / 2 / K * (s ^ n * rexp (-s ^ 2)) ≤ s ^ (n + 1) * rexp (-s ^ 2)
    have := ha.trans_lt hs
    --> this : 0 < s
    grw [hs, pow_succ' s n, mul_assoc]
  grw [← momentTail_le n ha, ← momentTail_le (n + 1) ha, ← next, ewaldSpectrum]
  --> ⊢ (K + q) * (q ^ (n + 1) * (momentTail n (q / 2 / K) / (√π ^ (n + 3) * q ^ (n + 1)))) ≤ K * ((momentTail n (q / 2 / K) + 2 * (q / 2 / K * momentTail n (q / 2 / K))) / √π ^ (n + 3))
  exact le_of_eq (by field_simp)

/-! ## Depths -/

/-- The depth of a wave for which the interaction has the spectrum `F`. -/
noncomputable def depth (r q F : ℝ) : ℝ := (√(q ^ 2 + r * F) - q) / r

theorem depth_spec (hr : 0 < r) (hF : 0 ≤ F) (q : ℝ) :
    0 ≤ depth r q F ∧ depth r q F * (2 * q + r * depth r q F) = F := by
  refine ⟨div_nonneg (sub_nonneg.2 (le_sqrt_of_sq_le (by nlinarith))) hr.le, ?_⟩
  --> ⊢ depth r q F * (2 * q + r * depth r q F) = F
  grind [depth, sq_sqrt (show 0 ≤ q ^ 2 + r * F by positivity)]

/-- The depths of `1 / r`. -/
noncomputable abbrev coulombDepth (n : ℕ) (r q : ℝ) : ℝ := depth r q (coulombSpectrum n q)

theorem coulombSpectrum_nonneg (n : ℕ) (hq : 0 ≤ q) : 0 ≤ coulombSpectrum n q := by
  unfold coulombSpectrum
  --> ⊢ 0 ≤ Gamma ((↑n + 1) / 2) / (2 * √π ^ (n + 3)) / q ^ (n + 1)
  positivity

/-- In polar coordinates, it is enough to be below `1 / √q` near zero, and `1 / q²` far out. -/
theorem integrable_radial {g : ℝ → ℝ} (measurable : Measurable g) (A B : ℝ) (h : ∀ q > 0, 0 ≤ g q ∧
    (q ≤ 1 → (q ^ (n + 1) * g q) ^ 2 * q ≤ A) ∧ (1 ≤ q → q ^ (n + 1) * g q * q ^ 2 ≤ B)) :
    Integrable fun k : Point (n + 2) => g ‖k‖ := by
  rw [integrable_fun_norm_addHaar, ← Ioc_union_Ioi_eq_Ioi zero_le_one]
  --> ⊢ IntegrableOn (fun y => y ^ (Module.finrank ℝ (Point (n + 2)) - 1) • g y) (Ioc 0 1 ∪ Ioi 1) volume
  apply IntegrableOn.union
  --> ⊢ IntegrableOn (fun y => y ^ (Module.finrank ℝ (Point (n + 2)) - 1) • g y) (Ioc 0 1) volume
  · have root := (intervalIntegral.intervalIntegrable_rpow' (a := 0) (b := 1) (r := -(1 / 2))
      (by norm_num)).1
    --> root : IntegrableOn (fun x => x ^ (-(1 / 2))) (Ioc 0 1) volume
    refine (root.const_mul √A).mono' (by fun_prop)
      (ae_restrict_of_forall_mem measurableSet_Ioc fun q ⟨hq, le⟩ => ?_)
    --> q : ℝ;  x✝ : q ∈ Ioc 0 1;  hq : 0 < q;  le : q ≤ 1
    --> ⊢ ‖q ^ (Module.finrank ℝ (Point (n + 2)) - 1) • g q‖ ≤ √A * q ^ (-(1 / 2))
    grw [← (h q hq).2.1 le, rpow_neg hq.le, ← sqrt_eq_rpow]
    --> ⊢ ‖q ^ (Module.finrank ℝ (Point (n + 2)) - 1) • g q‖ ≤ √((q ^ (n + 1) * g q) ^ 2 * q) * (√q)⁻¹
    simp [hq.le, hq.ne', sqrt_sq_eq_abs]
  --> ⊢ IntegrableOn (fun y => y ^ (Module.finrank ℝ (Point (n + 2)) - 1) • g y) (Ioi 1) volume
  · refine ((integrableOn_Ioi_rpow_of_lt (a := -2) (by norm_num) one_pos).const_mul B).mono'
      (by fun_prop) (ae_restrict_of_forall_mem measurableSet_Ioi fun q (le : 1 < q) => ?_)
    --> q : ℝ;  le : 1 < q  ⊢ ‖q ^ (Module.finrank ℝ (Point (n + 2)) - 1) • g q‖ ≤ B * q ^ (-2)
    have hq := one_pos.trans le
    --> hq : 0 < q
    grw [← (h q hq).2.2 le.le]
    --> ⊢ ‖q ^ (Module.finrank ℝ (Point (n + 2)) - 1) • g q‖ ≤ q ^ (n + 1) * g q * q ^ 2 * q ^ (-2)
    simp [abs_of_pos hq, abs_of_nonneg (h q hq).1, hq.ne']

/-- The integrals for the energy and for the share both converge. -/
theorem integrable_coulombDepth (n : ℕ) (hr : 0 < r) :
    (Integrable fun k : Point (n + 2) => coulombDepth n r ‖k‖ ^ 2) ∧
      Integrable fun k : Point (n + 2) => coulombDepth n r ‖k‖ / ‖k‖ := by
  have measurable : Measurable (coulombDepth n r) := by
    unfold coulombDepth depth coulombSpectrum
    --> ⊢ Measurable fun q => (√(q ^ 2 + r * (Gamma ((↑n + 1) / 2) / (2 * √π ^ (n + 3)) / q ^ (n + 1))) - q) / r
    fun_prop
  obtain ⟨c, hc⟩ : ∃ c, ∀ q > 0, letI m := coulombDepth n r q
      0 ≤ m ∧ q ^ (n + 1) * m ^ 2 ≤ c / r ∧ q ^ (n + 2) * m ≤ c := by
    refine ⟨coulombSpectrum n 1, fun q hq => ?_⟩
    --> q : ℝ;  hq : q > 0
    --> ⊢ 0 ≤ coulombDepth n r q ∧ … ≤ coulombSpectrum n 1 / r ∧ q ^ (n + 2) * coulombDepth n r q ≤ coulombSpectrum n 1
    obtain ⟨nonneg, eq⟩ := depth_spec hr (coulombSpectrum_nonneg n hq.le) q
    --> nonneg : 0 ≤ depth r q (coulombSpectrum n q)
    --> eq : depth r q (coulombSpectrum n q) * (2 * q + r * depth r q (coulombSpectrum n q)) = coulombSpectrum n q
    have power : coulombSpectrum n 1 = q ^ (n + 1) * coulombSpectrum n q := by
      simp [coulombSpectrum, field]
    rw [power, ← eq, le_div_iff₀ hr, coulombDepth]
    --> ⊢ 0 ≤ depth r q (coulombSpectrum n q) ∧ q ^ (n + 1) * depth r q (coulombSpectrum n q) ^ 2 * r ≤ q ^ (n + 1) * (depth r q (coulombSpectrum n q) * (2 * q + r * depth r q (coulombSpectrum n q))) ∧ q ^ (n + 2) * depth r q (coulombSpectrum n q) ≤ q ^ (n + 1) * (depth r q (coulombSpectrum n q) * (2 * q + r * depth r q (coulombSpectrum n q)))
    refine ⟨nonneg, ?_, ?_⟩ <;> exact sub_nonneg.1 (by ring_nf; positivity)
  generalize coulombDepth n r = m at hc measurable
  --> m : ℝ → ℝ;  hc : ∀ q > 0, 0 ≤ m q ∧ q ^ (n + 1) * m q ^ 2 ≤ c / r ∧ q ^ (n + 2) * m q ≤ c
  --> measurable : Measurable m
  --> ⊢ Integrable (fun k => m ‖k‖ ^ 2) volume ∧ Integrable (fun k => m ‖k‖ / ‖k‖) volume
  refine ⟨integrable_radial (g := (m · ^ 2)) (by fun_prop) ((c / r) ^ 2) (c ^ 2) fun q hq => ?_,
    integrable_radial (g := fun q => m q / q) (by fun_prop) (c / r) c fun q hq => ?_⟩
  --> q : ℝ;  hq : q > 0
  --> ⊢ 0 ≤ m q ^ 2 ∧ (q ≤ 1 → (q ^ (n + 1) * m q ^ 2) ^ 2 * q ≤ (c / r) ^ 2) ∧ (1 ≤ q → q ^ (n + 1) * m q ^ 2 * q ^ 2 ≤ c ^ 2)
  all_goals
    obtain ⟨nonneg, near, far⟩ := hc q hq
    refine ⟨by positivity, fun le => ?_, fun le => ?_⟩
  --> nonneg : 0 ≤ m q;  near : q ^ (n + 1) * m q ^ 2 ≤ c / r;  far : q ^ (n + 2) * m q ≤ c;  le : q ≤ 1
  --> ⊢ (q ^ (n + 1) * m q ^ 2) ^ 2 * q ≤ (c / r) ^ 2
  · grw [near, le, mul_one]
  --> nonneg : 0 ≤ m q;  near : q ^ (n + 1) * m q ^ 2 ≤ c / r;  far : q ^ (n + 2) * m q ≤ c;  le : 1 ≤ q
  --> ⊢ q ^ (n + 1) * m q ^ 2 * q ^ 2 ≤ c ^ 2
  · grw [← far]
    --> ⊢ q ^ (n + 1) * m q ^ 2 * q ^ 2 ≤ (q ^ (n + 2) * m q) ^ 2
    linear_combination q ^ (n + 3) * m q ^ 2 * one_le_pow₀ (n := n + 1) le
  --> nonneg : 0 ≤ m q;  near : q ^ (n + 1) * m q ^ 2 ≤ c / r;  far : q ^ (n + 2) * m q ≤ c;  le : q ≤ 1
  --> ⊢ (q ^ (n + 1) * (m q / q)) ^ 2 * q ≤ c / r
  · linear_combination (norm := exact le_of_eq (by field))
      near + q ^ (n + 1) * m q ^ 2 * pow_le_one₀ (n := n) hq.le le
  --> nonneg : 0 ≤ m q;  near : q ^ (n + 1) * m q ^ 2 ≤ c / r;  far : q ^ (n + 2) * m q ≤ c;  le : 1 ≤ q
  --> ⊢ q ^ (n + 1) * (m q / q) * q ^ 2 ≤ c
  · exact le_of_eq_of_le (by field) far

/-- A change of the density just rescales the depths. -/
theorem integral_coulombDepth (hκ : 0 < κ) (g : ℝ → ℝ → ℝ) :
    ∫ k : Point (n + 2), g (coulombDepth n (r * κ ^ (n + 3)) ‖k‖) ‖k‖ =
      ∫ k : Point (n + 2), κ ^ (n + 2) * g (coulombDepth n r ‖k‖ / κ ^ (n + 2)) (κ * ‖k‖) := by
  have scale (q) : coulombDepth n r q / κ ^ (n + 2) = coulombDepth n (r * κ ^ (n + 3)) (κ * q) := by
    have square : (κ * q) ^ 2 + r * κ ^ (n + 3) * coulombSpectrum n (κ * q) =
        κ ^ 2 * (q ^ 2 + r * coulombSpectrum n q) := by simp only [coulombSpectrum, mul_pow]; /-> ⊢ κ ^ 2 * q ^ 2 + r * κ ^ (n + 3) * (Gamma ((↑n + 1) / 2) / (2 * √π ^ (n + 3)) / (κ ^ (n + 1) * q ^ (n + 1))) = κ ^ 2 * (q ^ 2 + r * (Gamma ((↑n + 1) / 2) / (2 * √π ^ (n + 3)) / q ^ (n + 1))) -/ field
    simp only [coulombDepth, depth, square, sqrt_mul (sq_nonneg κ), sqrt_sq hκ.le]
    --> ⊢ (√(q ^ 2 + r * coulombSpectrum n q) - q) / r / κ ^ (n + 2) = (κ * √(q ^ 2 + r * coulombSpectrum n q) - κ * q) / (r * κ ^ (n + 3))
    field
  simp only [scale, integral_const_mul, ← norm_smul_of_nonneg hκ.le]
  --> ⊢ … = κ ^ (n + 2) * ∫ (a : Point (n + 2)), g (coulombDepth n (r * κ ^ (n + 3)) ‖κ • a‖) ‖κ • a‖
  rw [Measure.integral_comp_smul (E := Point (n + 2)) volume fun k => g (coulombDepth n _ ‖k‖) ‖k‖]
  --> ⊢ … = κ ^ (n + 2) * |(κ ^ Module.finrank ℝ (Point (n + 2)))⁻¹| • ∫ (x : Point (n + 2)), g (coulombDepth n (r * κ ^ (n + 3)) ‖x‖) ‖x‖
  simp [abs_of_pos hκ, hκ.ne']

/-- So the energy grows like `κ`, while the share falls by less and less. -/
theorem scale_coulombDepth (hκ : 0 < κ) :
    r * κ ^ (n + 3) * ∫ k : Point (n + 2), coulombDepth n (r * κ ^ (n + 3)) ‖k‖ ^ 2 =
      r * κ * ∫ k : Point (n + 2), coulombDepth n r ‖k‖ ^ 2 ∧
    ∫ k : Point (n + 2), coulombDepth n (r * κ ^ (n + 3)) ‖k‖ / ‖k‖ =
      (∫ k : Point (n + 2), coulombDepth n r ‖k‖ / ‖k‖) / κ := by
  rw [integral_coulombDepth hκ fun m _ => m ^ 2, integral_coulombDepth hκ (· / ·),
    ← integral_const_mul, ← integral_const_mul, ← integral_div]
  --> ⊢ ∫ (a : Point (n + 2)), r * κ ^ (n + 3) * (κ ^ (n + 2) * (coulombDepth n r ‖a‖ / κ ^ (n + 2)) ^ 2) = ∫ (a : Point (n + 2)), r * κ * coulombDepth n r ‖a‖ ^ 2 ∧ ∫ (k : Point (n + 2)), κ ^ (n + 2) * (coulombDepth n r ‖k‖ / κ ^ (n + 2) / (κ * ‖k‖)) = ∫ (a : Point (n + 2)), coulombDepth n r ‖a‖ / ‖a‖ / κ
  constructor <;> congr with k <;> field

/-- A profile that bounds the depths of any spectrum below Ewald's. -/
theorem exists_depth_le (n : ℕ) : ∃ A > 0, ∀ κ > 0, ∀ K ≥ κ, ∀ r ≥ κ ^ (n + 3), ∀ q > 0,
    ∀ F ∈ Icc 0 (ewaldSpectrum n K q),
      depth r q F ≤ A * K / ((q + κ) * (q + κ + K)) / q ^ (n + 1) := by
  obtain ⟨c, hc, le⟩ := exists_ewaldSpectrum_le n
  --> c : ℝ;  hc : c > 0;  le : ∀ K > 0, ∀ q > 0, (K + q) * (q ^ (n + 1) * ewaldSpectrum n K q) ≤ K * c
  refine ⟨max (6 * √c) (2 * c), by positivity, fun κ hκ K cut r dense q hq F ⟨hF, below⟩ => ?_⟩
  --> κ : ℝ;  hκ : κ > 0;  K : ℝ;  cut : K ≥ κ;  r : ℝ;  dense : r ≥ κ ^ (n + 3);  q : ℝ;  hq : q > 0
  --> F : ℝ;  x✝ : F ∈ Icc 0 (ewaldSpectrum n K q);  hF : 0 ≤ F;  below : F ≤ ewaldSpectrum n K q
  --> ⊢ depth r q F ≤ max (6 * √c) (2 * c) * K / ((q + κ) * (q + κ + K)) / q ^ (n + 1)
  have hK := hκ.trans_le cut
  --> hK : 0 < K
  obtain ⟨nonneg, eq⟩ := depth_spec ((pow_pos hκ _).trans_le dense) hF q
  --> nonneg : 0 ≤ depth r q F;  eq : depth r q F * (2 * q + r * depth r q F) = F
  generalize depth r q F = m at nonneg eq
  --> m : ℝ;  nonneg : 0 ≤ m;  eq : m * (2 * q + r * m) = F
  --> ⊢ m ≤ max (6 * √c) (2 * c) * K / ((q + κ) * (q + κ + K)) / q ^ (n + 1)
  specialize le K hK q hq
  --> le : (K + q) * (q ^ (n + 1) * ewaldSpectrum n K q) ≤ K * c
  grw [← below, ← eq, dense] at le
  --> le : (K + q) * (q ^ (n + 1) * (m * (2 * q + κ ^ (n + 3) * m))) ≤ K * c
  rw [le_div_iff₀ (by positivity), le_div_iff₀ (by positivity)]
  --> ⊢ m * q ^ (n + 1) * ((q + κ) * (q + κ + K)) ≤ max (6 * √c) (2 * c) * K
  rcases le_total q κ with long | short
  --> long : q ≤ κ
  · have root : m * q ^ (n + 1) * κ ≤ √c := le_sqrt_of_sq_le <| le_of_mul_le_mul_left (le.trans' <|
      calc _ = (K + 0) * (q ^ (n + 1) * (m * (0 + q ^ (n + 1) * κ ^ 2 * m))) := by ring
        _ ≤ _ := by rw [pow_add κ (n + 1) 2]; gcongr; positivity) hK
    grw [← le_max_left, ← root, show (q + κ) * (q + κ + K) ≤ 6 * κ * K by nlinarith]
    --> ⊢ m * q ^ (n + 1) * (6 * κ * K) ≤ 6 * (m * q ^ (n + 1) * κ) * K
    linarith
  --> short : κ ≤ q
  · grw [← le_max_right, show (q + κ) * (q + κ + K) ≤ 4 * q * (K + q) by nlinarith]
    --> ⊢ m * q ^ (n + 1) * (4 * q * (K + q)) ≤ 2 * c * K
    linarith [show 0 ≤ (K + q) * q ^ (n + 1) * κ ^ (n + 3) * m ^ 2 by positivity]

/-- A spectrum below Coulomb's has smaller depths. -/
theorem isDepth_of_le {F : ℝ → ℝ} (hr : 0 < r) (int : Integrable fun k : Point (n + 2) => F ‖k‖)
    (nonneg : ∀ q, 0 ≤ F q) (le : ∀ q > 0, F q ≤ coulombSpectrum n q) :
    letI m (k : Point (n + 2)) := depth r ‖k‖ (F ‖k‖)
    IsDepth m ∧ ∫ k, m k ^ 2 ≤ ∫ k : Point (n + 2), coulombDepth n r ‖k‖ ^ 2 ∧
      ∫ k, m k / ‖k‖ ≤ ∫ k : Point (n + 2), coulombDepth n r ‖k‖ / ‖k‖ := by
  let m (k : Point (n + 2)) := depth r ‖k‖ (F ‖k‖)
  have spec (k) : 0 ≤ m k ∧ m k * (2 * ‖k‖ + r * m k) = F ‖k‖ := depth_spec hr (nonneg _) _
  have measurable : AEMeasurable m := .div_const
    ((AEMeasurable.add (by fun_prop) (int.aemeasurable.const_mul r)).sqrt.sub (by fun_prop)) r
  have below {g G : Point (n + 2) → ℝ} (hG : Integrable G volume) (hg : AEMeasurable g volume)
      (h : ∀ k, 0 ≤ m k → m k ≤ coulombDepth n r ‖k‖ → 0 ≤ g k ∧ g k ≤ G k) :
      Integrable g ∧ ∫ k, g k ≤ ∫ k, G k := by
    obtain ⟨low, high⟩ := eventually_and.1 <| (volume.ae_ne 0).mono fun k hk => h k (spec k).1 <| by
      --> k : Point (n + 2);  hk : k ≠ 0  ⊢ m k ≤ coulombDepth n r ‖k‖
      simp only [m, depth]
      --> ⊢ (√(‖k‖ ^ 2 + r * F ‖k‖) - ‖k‖) / r ≤ (√(‖k‖ ^ 2 + r * coulombSpectrum n ‖k‖) - ‖k‖) / r
      grw [le _ (norm_pos_iff.2 hk)]
    --> low : ∀ᵐ (x : Point (n + 2)), 0 ≤ g x;  high : ∀ᵐ (x : Point (n + 2)), g x ≤ G x
    exact ⟨hG.mono_nonneg hg.aestronglyMeasurable low high, integral_mono_of_nonneg low hG high⟩
  have square := below (g := (m · ^ 2)) (integrable_coulombDepth n hr).1 (by fun_prop)
    fun _ _ _ => ⟨by positivity, by gcongr⟩
  --> square : Integrable (fun x => m x ^ 2) volume ∧ ∫ (k : Point (n + 2)), m k ^ 2 ≤ ∫ (k : Point (n + 2)), coulombDepth n r ‖k‖ ^ 2
  have inverse := below (g := fun k => m k / ‖k‖) (integrable_coulombDepth n hr).2 (by fun_prop)
    fun _ _ _ => ⟨by positivity, by gcongr⟩
  --> inverse : Integrable (fun k => m k / ‖k‖) volume ∧ ∫ (k : Point (n + 2)), m k / ‖k‖ ≤ ∫ (k : Point (n + 2)), coulombDepth n r ‖k‖ / ‖k‖
  have first := below (g := fun k => ‖k‖ * m k) int (by fun_prop)
    fun k _ _ => ⟨by positivity, sub_nonneg.1 (by rw [← (spec k).2]; ring_nf; /-> k : Point (n + 2);  x✝¹ : 0 ≤ m k;  x✝ : m k ≤ coulombDepth n r ‖k‖  ⊢ 0 ≤ m k * ‖k‖ + m k ^ 2 * r -/ positivity)⟩
  --> first : Integrable (fun k => ‖k‖ * m k) volume ∧ ∫ (k : Point (n + 2)), ‖k‖ * m k ≤ ∫ (k : Point (n + 2)), F ‖k‖
  exact ⟨⟨fun k => (spec k).1, fun k l eq => by simp only [eq],
    (memLp_two_iff_integrable_sq measurable.aestronglyMeasurable).2 square.1, first.1, inverse.1⟩,
    square.2, inverse.2⟩

end Jellium.Reveal

end Reveal.Depths

section Reveal.Foldy

/-! # Foldy's law is a lower bound

For the charged Bose gas, Bogoliubov's energy is proportional to `κ = ρ ^ (1 / (d + 1))`. That is
Foldy's law. We show that at a high density `ρ`, no state lies more than a multiple of `(log ρ)²`
below it. For the integral of the depths is a logarithm, and the reserve costs its square.
The dimension is `n + 2`. -/

open Filter MeasureTheory Real Set

namespace Jellium.Reveal

variable {n : ℕ} {r K : ℝ}

/-- Bogoliubov's energy for a particle of the charged Bose gas, at the density 1. It is half the sum
of the waves' frequencies, less their first two orders in the interaction. -/
noncomputable def foldyEnergy (n : ℕ) : ℝ := ∫ k : Point (n + 2),
  letI v := (2 * π) ^ (n + 2) * coulombSpectrum n ‖k‖
  (√(‖k‖ ^ 4 / 4 + ‖k‖ ^ 2 * v) - ‖k‖ ^ 2 / 2 - v) / (2 * (2 * π) ^ (n + 2))

/-- The same, in terms of the depths. -/
theorem foldyEnergy_eq (n : ℕ) : letI r := 4 * (2 * π) ^ (n + 2)
    foldyEnergy n = -r / 2 * ∫ k : Point (n + 2), coulombDepth n r ‖k‖ ^ 2 := by
  rw [foldyEnergy, ← integral_const_mul]
  --> ⊢ ∫ (k : Point (n + 2)), (√(‖k‖ ^ 4 / 4 + ‖k‖ ^ 2 * ((2 * π) ^ (n + 2) * coulombSpectrum n ‖k‖)) - ‖k‖ ^ 2 / 2 - (2 * π) ^ (n + 2) * coulombSpectrum n ‖k‖) / (2 * (2 * π) ^ (n + 2)) = ∫ (a : Point (n + 2)), -(4 * (2 * π) ^ (n + 2)) / 2 * coulombDepth n (4 * (2 * π) ^ (n + 2)) ‖a‖ ^ 2
  congr with k
  --> k : Point (n + 2)
  --> ⊢ … = -(4 * (2 * π) ^ (n + 2)) / 2 * coulombDepth n (4 * (2 * π) ^ (n + 2)) ‖k‖ ^ 2
  obtain ⟨nonneg, eq⟩ := depth_spec (r := 4 * (2 * π) ^ (n + 2)) (by positivity)
    (coulombSpectrum_nonneg n (norm_nonneg k)) ‖k‖
  --> nonneg : 0 ≤ depth (4 * (2 * π) ^ (n + 2)) ‖k‖ (coulombSpectrum n ‖k‖)
  --> eq : depth (4 * (2 * π) ^ (n + 2)) ‖k‖ (coulombSpectrum n ‖k‖) * (2 * ‖k‖ + 4 * (2 * π) ^ (n + 2) * depth (4 * (2 * π) ^ (n + 2)) ‖k‖ (coulombSpectrum n ‖k‖)) = coulombSpectrum n ‖k‖
  rw [coulombDepth]
  --> ⊢ … = -(4 * (2 * π) ^ (n + 2)) / 2 * depth (4 * (2 * π) ^ (n + 2)) ‖k‖ (coulombSpectrum n ‖k‖) ^ 2
  generalize depth _ _ _ = m at nonneg eq
  --> m : ℝ;  nonneg : 0 ≤ m;  eq : m * (2 * ‖k‖ + 4 * (2 * π) ^ (n + 2) * m) = coulombSpectrum n ‖k‖
  --> ⊢ … = -(4 * (2 * π) ^ (n + 2)) / 2 * m ^ 2
  rw [← eq, (sqrt_eq_iff_eq_sq (y := ‖k‖ * (‖k‖ + 4 * (2 * π) ^ (n + 2) * m) / 2) (by positivity)
    (by positivity)).2 (by ring)]
  --> ⊢ (‖k‖ * (‖k‖ + 4 * (2 * π) ^ (n + 2) * m) / 2 - ‖k‖ ^ 2 / 2 - (2 * π) ^ (n + 2) * (m * (2 * ‖k‖ + 4 * (2 * π) ^ (n + 2) * m))) / (2 * (2 * π) ^ (n + 2)) = …
  field

/-- The bound at a finite density. The reserve is `D` times the profile `δ`. -/
theorem gasAtLeast_of_profile {S : ℕ} {δ : ℝ → ℝ} {D ε b : ℝ} {e : Fin (n + 2) → Point (n + 2)}
    (hr : 0 < r) (hK : 0 < K) (hS : 0 < S) (hD : 0 ≤ D) (hε : ε ∈ Icc 0 (1 / 2)) (hδ : IsProfile δ)
    (bound : ∀ q > 0, ∀ F ∈ Icc 0 (ewaldSpectrum n K q), depth r q F ≤ δ q / q ^ (n + 1))
    (cell : cellVolume e = 4 * (2 * π) ^ (n + 2) / r) (room : D * δ 0 ≤ 2 / √π)
    (large : 36 * reserveFactor n ^ 2 * ∫ t in Ioi 0, δ t ≤ D) (many : harmonic S / S ≤ ε)
    (weak : 16 * harmonic S * ∫ k : Point (n + 2), coulombDepth n r ‖k‖ / ‖k‖ ≤ ε)
    (hb : b < -((1 + 7 * ε) * r * (∫ k : Point (n + 2), coulombDepth n r ‖k‖ ^ 2) +
      D * (∫ t in Ioi 0, δ t) + (∫ x : Point (n + 2), ewaldShort K x) / cellVolume e) / 2) :
    GasAtLeast coulombKernel e b := by
  have part : ∀ t > 0, D * δ t ∈ Icc 0 (2 / √π) := fun t ht =>
    ⟨mul_nonneg hD (hδ.nonneg t ht.le), by grw [hδ.falls self_mem_Ici ht.le ht.le, room]⟩
  obtain ⟨f, w, F, hf, nonneg, le, hw, split⟩ :=
    exists_split (n := n) (hδ.integrable.const_mul D) part hK
  --> f w : Point (n + 2) → ℝ;  F : ℝ → ℝ;  hf : HasSpectrum f fun x => F ‖x‖;  nonneg : ∀ (q : ℝ), 0 ≤ F q
  --> le : ∀ q > 0, F q ≤ ewaldSpectrum n K q;  hw : Measurable w
  --> split : ∀ (x : Point (n + 2)), x ≠ 0 → w x ∈ Icc 0 (ewaldShort K x) ∧ coulombKernel x = (f x + ∫ (t : ℝ) in Ioi 0, D * δ t * rexp (-t ^ 2 * ‖x‖ ^ 2)) + w x
  obtain ⟨hm, square, inverse⟩ := isDepth_of_le hr hf.integrable nonneg
    fun q hq => (le q hq).trans (ewaldSpectrum_le hK hq)
  --> hm : IsDepth fun k => depth r ‖k‖ (F ‖k‖)
  --> square : ∫ (k : Point (n + 2)), (fun k => depth r ‖k‖ (F ‖k‖)) k ^ 2 ≤ ∫ (k : Point (n + 2)), coulombDepth n r ‖k‖ ^ 2
  --> inverse : ∫ (k : Point (n + 2)), (fun k => depth r ‖k‖ (F ‖k‖)) k / ‖k‖ ≤ ∫ (k : Point (n + 2)), coulombDepth n r ‖k‖ / ‖k‖
  obtain ⟨low, high⟩ := eventually_and.1 <| (volume.ae_ne 0).mono fun x hx => (split x hx).1
  --> low : ∀ᵐ (x : Point (n + 2)), 0 ≤ w x;  high : ∀ᵐ (x : Point (n + 2)), w x ≤ ewaldShort K x
  obtain ⟨hε₀, hε⟩ := hε
  --> hε₀ : 0 ≤ ε;  hε : ε ≤ 1 / 2
  have short := integrable_ewaldShort (d := n + 2) (by simp) hK
  --> short : Integrable (ewaldShort K) volume
  have factor : (1 + ε) ^ 2 / (1 - ε) ≤ 1 + 7 * ε := by rw [div_le_iff₀ (by linarith)]; /-> ⊢ (1 + ε) ^ 2 ≤ (1 + 7 * ε) * (1 - ε) -/ nlinarith
  have harmonic_pos := harmonic_pos hS.ne'
  --> harmonic_pos : 0 < harmonic S
  refine hm.gasAtLeast hr hS (by grw [inverse, weak]) (by linarith) many cell
    (hf.congr_ae (.of_forall fun k => (depth_spec hr (nonneg _) _).2.symm))
    (hasSpectrum_mixture le_rfl (hδ.integrable.const_mul D)) ((volume.ae_ne 0).mono fun k hk => ?_)
    (fun x => by simp [coulombKernel]) (short.mono_nonneg hw.aestronglyMeasurable low high)
    (fun x hx => ⟨(split x hx).2, (split x hx).1.1⟩) (hb.trans_le ?_)
  --> k : Point (n + 2);  hk : k ≠ 0
  --> ⊢ 4 * ((1 + ε) ^ 2 / (1 - ε)) * correlation (fun k => depth r ‖k‖ (F ‖k‖)) k ≤ ∫ (t : ℝ) in Ioi 0, D * δ t * gaussianSpectrum (n + 2) t ‖k‖
  · have small := hδ.correlation_le hm.square.aestronglyMeasurable hm.nonneg
      (fun p hp => bound _ (by positivity) _ ⟨nonneg _, le _ (by positivity)⟩) hk
    --> small : correlation (fun k => depth r ‖k‖ (F ‖k‖)) k ≤ (2 * reserveFactor n ^ 2 * ∫ (t : ℝ) in Ioi 0, δ t) * ∫ (t : ℝ) in Ioi 0, δ t * gaussianSpectrum (n + 2) t ‖k‖
    simp only [mul_assoc D, integral_const_mul]
    --> ⊢ … ≤ D * ∫ (a : ℝ) in Ioi 0, δ a * gaussianSpectrum (n + 2) a ‖k‖
    grw [← large, factor.trans (show _ ≤ 9 / 2 by linarith)]
    --> ⊢ 4 * (9 / 2) * … ≤ (36 * reserveFactor n ^ 2 * ∫ (t : ℝ) in Ioi 0, δ t) * …
    · linarith
    --> ⊢ 0 ≤ correlation (fun k => depth r ‖k‖ (F ‖k‖)) k
    · exact integral_nonneg fun _ => mul_nonneg (hm.nonneg _) (hm.nonneg _)
    --> ⊢ 0 ≤ ∫ (a : ℝ) in Ioi 0, δ a * gaussianSpectrum (n + 2) a ‖k‖
    · exact setIntegral_nonneg measurableSet_Ioi fun t ht =>
        mul_nonneg (hδ.nonneg t (le_of_lt ht)) (gaussianSpectrum_pos ht _).le
  --> ⊢ -((((1 + 7 * ε) * r * ∫ (k : Point (n + 2)), coulombDepth n r ‖k‖ ^ 2) + D * ∫ (t : ℝ) in Ioi 0, δ t) + (∫ (x : Point (n + 2)), ewaldShort K x) / cellVolume e) / 2 ≤ -((((1 + ε) ^ 2 / (1 - ε) * r * ∫ (k : Point (n + 2)), depth r ‖k‖ (F ‖k‖) ^ 2) + ∫ (t : ℝ) in Ioi 0, D * δ t * rexp (-t ^ 2 * ‖0‖ ^ 2)) + (∫ (x : Point (n + 2)), w x) / cellVolume e) / 2
  · grw [cell, factor, square, integral_mono_of_nonneg low short high]
    --> ⊢ -(… + … / (4 * (2 * π) ^ (n + 2) / r)) / 2 ≤ -((((1 + 7 * ε) * r * ∫ (k : Point (n + 2)), coulombDepth n r ‖k‖ ^ 2) + …) + (∫ (a : Point (n + 2)), ewaldShort K a) / (4 * (2 * π) ^ (n + 2) / r)) / 2
    simp [integral_const_mul]

/-- **Foldy's law**, as a lower bound. At the density `κ ^ (n + 3)`, for any cell and any
statistics, the energy is at least Bogoliubov's, less a multiple of `(log κ)²`. -/
theorem foldy (n : ℕ) : ∃ C, ∀ᶠ κ in atTop, ∀ e : Fin (n + 2) → Point (n + 2),
    cellVolume e = (κ ^ (n + 3))⁻¹ →
      GasAtLeast coulombKernel e (foldyEnergy n * κ - C * log κ ^ 2) := by
  obtain ⟨A, hA, bound⟩ := exists_depth_le n
  --> A : ℝ;  hA : A > 0
  --> bound : ∀ κ > 0, ∀ K ≥ κ, ∀ r ≥ κ ^ (n + 3), ∀ q > 0, ∀ F ∈ Icc 0 (ewaldSpectrum n K q), depth r q F ≤ A * K / ((q + κ) * (q + κ + K)) / q ^ (n + 1)
  rw [foldyEnergy_eq]
  --> ⊢ ∃ C, ∀ᶠ (κ : ℝ) in atTop, ∀ (e : Fin (n + 2) → Point (n + 2)), cellVolume e = (κ ^ (n + 3))⁻¹ → GasAtLeast coulombKernel e ((-(4 * (2 * π) ^ (n + 2)) / 2 * ∫ (k : Point (n + 2)), coulombDepth n (4 * (2 * π) ^ (n + 2)) ‖k‖ ^ 2) * κ - C * log κ ^ 2)
  set r := 4 * (2 * π) ^ (n + 2) with hr
  --> ⊢ ∃ C, ∀ᶠ (κ : ℝ) in atTop, ∀ (e : Fin (n + 2) → Point (n + 2)), cellVolume e = (κ ^ (n + 3))⁻¹ → GasAtLeast coulombKernel e ((-r / 2 * ∫ (k : Point (n + 2)), coulombDepth n r ‖k‖ ^ 2) * κ - C * log κ ^ 2)
  have one : 1 ≤ r := by grw [hr, ← one_le_pow₀ (by linarith [pi_gt_three])]; /-> ⊢ 1 ≤ 4 * 1 -/ norm_num
  set B := ∫ k : Point (n + 2), coulombDepth n r ‖k‖ ^ 2
  --> ⊢ ∃ C, ∀ᶠ (κ : ℝ) in atTop, ∀ (e : Fin (n + 2) → Point (n + 2)), cellVolume e = (κ ^ (n + 3))⁻¹ → GasAtLeast coulombKernel e (-r / 2 * B * κ - C * log κ ^ 2)
  set I := ∫ k : Point (n + 2), coulombDepth n r ‖k‖ / ‖k‖
  -- The relative error will be `E log κ / κ`, and the reserve `D log κ` times the profile.
  let E := max 4 (32 * |I|)
  let D := 36 * reserveFactor n ^ 2 * (A * (n + 3))
  have slow (c : ℝ) {a : ℝ} (ha : 0 < a) : ∀ᶠ κ in atTop, c * (log κ / κ) ≤ a :=
    (isLittleO_log_id_atTop.tendsto_div_nhds_zero.const_mul c).eventually_le_const (by simpa)
  use (7 * E * r * B + D * (A * (n + 3)) + 2 / (n + 1) * √π ^ (n + 1)) / 2 + 1
  --> ⊢ ∀ᶠ (κ : ℝ) in atTop, ∀ (e : Fin (n + 2) → Point (n + 2)), cellVolume e = (κ ^ (n + 3))⁻¹ → GasAtLeast coulombKernel e (-r / 2 * B * κ - ((7 * E * r * B + D * (A * (↑n + 3)) + 2 / (↑n + 1) * √π ^ (n + 1)) / 2 + 1) * log κ ^ 2)
  filter_upwards [eventually_ge_atTop 2, tendsto_log_atTop.eventually_ge_atTop 1,
    slow E one_half_pos, slow (D * A) (a := 2 / √π) (by positivity)] with κ two long hε room e cell
  -- We take about `κ` stages, and cut the interaction at `K = κ ^ (n + 3)`.
  --> κ : ℝ;  two : 2 ≤ κ;  long : 1 ≤ log κ;  hε : E * (log κ / κ) ≤ 1 / 2
  --> room : D * A * (log κ / κ) ≤ 2 / √π;  e : Fin (n + 2) → Point (n + 2)
  --> cell : cellVolume e = (κ ^ (n + 3))⁻¹
  have hκ : 0 < κ := by positivity
  have cut : κ ≤ κ ^ (n + 3) := le_self_pow₀ (by linarith) (by simp)
  have hK := hκ.trans_le cut
  --> hK : 0 < κ ^ (n + 3)
  have stages : κ / 2 ≤ ⌊κ⌋₊ := by linarith [Nat.lt_floor_add_one κ]
  have sum : harmonic ⌊κ⌋₊ ≤ 2 * log κ := by
    linarith [harmonic_floor_le_one_add_log κ (by linarith)]
  obtain ⟨profile, total⟩ := isProfile_between hA.le hκ hK
  --> profile : IsProfile fun t => A * κ ^ (n + 3) / ((t + κ) * (t + κ + κ ^ (n + 3)))
  --> total : ∫ (t : ℝ) in Ioi 0, A * κ ^ (n + 3) / ((t + κ) * (t + κ + κ ^ (n + 3))) = A * (log (κ + κ ^ (n + 3)) - log κ)
  have logs : log (κ + κ ^ (n + 3)) - log κ ≤ (n + 3) * log κ := by
    grw [add_le_mul two (two.trans cut), log_mul hκ.ne' hK.ne']
    --> ⊢ log κ + log (κ ^ (n + 3)) - log κ ≤ (↑n + 3) * log κ
    simp
  have hS : 0 < ⌊κ⌋₊ := Nat.floor_pos.2 (by linarith)
  refine gasAtLeast_of_profile (r := r * κ ^ (n + 3)) (D := D * log κ) (by positivity) hK hS
    (by positivity) ⟨by positivity, hε⟩ profile
    (bound κ hκ _ cut _ (le_mul_of_one_le_left hK.le one)) (by rw [cell, ← hr]; /-> ⊢ (κ ^ (n + 3))⁻¹ = r / (r * κ ^ (n + 3)) -/ field)
    (room.trans' ?_) (by grw [total, logs]; linarith) ?_ ?_ ?_
  --> ⊢ D * log κ * (A * κ ^ (n + 3) / ((0 + κ) * (0 + κ + κ ^ (n + 3)))) ≤ D * A * (log κ / κ)
  · field_simp
    --> ⊢ D * κ ^ (n + 3) * κ ≤ D * (0 + κ) * (0 + κ + κ ^ (n + 3))
    linarith [show 0 ≤ D * κ ^ 2 by positivity]
  --> ⊢ ↑(harmonic ⌊κ⌋₊) / ↑⌊κ⌋₊ ≤ E * (log κ / κ)
  · grw [sum, ← stages, ← show 4 ≤ E from le_max_left ..]
    --> ⊢ 2 * log κ / (κ / 2) ≤ 4 * (log κ / κ)
    exact le_of_eq (by field)
  --> ⊢ 16 * ↑(harmonic ⌊κ⌋₊) * ∫ (k : Point (n + 2)), coulombDepth n (r * κ ^ (n + 3)) ‖k‖ / ‖k‖ ≤ E * (log κ / κ)
  · have := harmonic_pos hS.ne'
    --> this : 0 < harmonic ⌊κ⌋₊
    grw [← show 32 * |I| ≤ E from le_max_right .., (scale_coulombDepth hκ).2,
      le_abs_self (∫ _, _), sum]
    --> ⊢ 16 * (2 * log κ) * (|∫ (x : Point (n + 2)), coulombDepth n r ‖x‖ / ‖x‖| / κ) ≤ 32 * |I| * (log κ / κ)
    exact le_of_eq (by ring)
  --> ⊢ -r / 2 * B * κ - … < -((((1 + 7 * (E * (log κ / κ))) * (r * κ ^ (n + 3)) * ∫ (k : Point (n + 2)), coulombDepth n (r * κ ^ (n + 3)) ‖k‖ ^ 2) + D * log κ * ∫ (t : ℝ) in Ioi 0, A * κ ^ (n + 3) / ((t + κ) * (t + κ + κ ^ (n + 3)))) + (∫ (x : Point (n + 2)), ewaldShort (κ ^ (n + 3)) x) / cellVolume e) / 2
  · have core : (∫ x : Point (n + 2), ewaldShort (κ ^ (n + 3)) x) / cellVolume e ≤
        2 / (n + 1) * √π ^ (n + 1) := by
      grw [integral_ewaldShort (by simp) hK, cell, div_pow,
        ← le_self_pow₀ (a := κ ^ (n + 3)) (n := n + 2 - 1) (by linarith) (by simp)]
      --> ⊢ 2 / ↑(n + 2 - 1) * (√π ^ (n + 2 - 1) / κ ^ (n + 3)) / (κ ^ (n + 3))⁻¹ ≤ 2 / (↑n + 1) * √π ^ (n + 1)
      simp [field]
    grw [core, total, logs, mul_assoc (1 + _), (scale_coulombDepth hκ).1]
    --> ⊢ … < -((1 + 7 * (E * (log κ / κ))) * (r * κ * ∫ (k : Point (n + 2)), coulombDepth n r ‖k‖ ^ 2) + D * log κ * (A * ((↑n + 3) * log κ)) + 2 / (↑n + 1) * √π ^ (n + 1)) / 2
    have square : 1 ≤ log κ ^ 2 := one_le_pow₀ long
    linear_combination (norm := exact le_of_eq (by simp only [B]; field))
      7 / 2 * E * r * B * log κ * long + √π ^ (n + 1) / (n + 1) * square + one_pos.trans_le square

/-! ## The usual statement, in space -/

/-- Foldy's constant, as in (3) of Solovej, arXiv:math-ph/0406014. It is about `0.574447`. -/
noncomputable def foldyConstant : ℝ :=
  (2 / π) ^ (3 / 4 : ℝ) * ∫ x in Ioi 0, (1 + x ^ 4 - x ^ 2 * √(x ^ 4 + 2))

/-- In polar coordinates, with `(8 π) ^ (1 / 4)` as the unit of `k`, that is our constant. -/
theorem foldyEnergy_one : foldyEnergy 1 = -foldyConstant := by
  have fourth : 4 * π = (π * (2 / π) ^ (3 / 4 : ℝ)) ^ 4 / 2 := by
    rw [mul_pow, ← rpow_mul_natCast (by positivity)]
    --> ⊢ 4 * π = π ^ 4 * (2 / π) ^ (3 / 4 * ↑4) / 2
    norm_num
    --> ⊢ 4 * π = π ^ 4 * (2 / π) ^ 3 / 2
    field
  have pos : 0 < (2 / π) ^ (3 / 4 : ℝ) := by positivity
  have spectrum (q : ℝ) : (2 * π) ^ (1 + 2) * coulombSpectrum 1 q = 4 * π / q ^ 2 := by
    rw [coulombSpectrum, pow_mul _ 2 2, sq_sqrt pi_pos.le]
    --> ⊢ (2 * π) ^ (1 + 2) * (Gamma ((↑1 + 1) / 2) / (2 * π ^ 2) / q ^ (1 + 1)) = 4 * π / q ^ 2
    norm_num
    --> ⊢ (2 * π) ^ 3 * ((π ^ 2)⁻¹ * (1 / 2) / q ^ 2) = 4 * π / q ^ 2
    field
  simp only [foldyEnergy, foldyConstant, spectrum]
  --> ⊢ ∫ (k : Point (1 + 2)), (√(‖k‖ ^ 4 / 4 + ‖k‖ ^ 2 * (4 * π / ‖k‖ ^ 2)) - ‖k‖ ^ 2 / 2 - 4 * π / ‖k‖ ^ 2) / (2 * (2 * π) ^ (1 + 2)) = -((2 / π) ^ (3 / 4) * ∫ (x : ℝ) in Ioi 0, 1 + x ^ 4 - x ^ 2 * √(x ^ 4 + 2))
  generalize (2 / π) ^ (3 / 4 : ℝ) = c at fourth pos
  --> c : ℝ;  fourth : 4 * π = (π * c) ^ 4 / 2;  pos : 0 < c
  --> ⊢ ∫ (k : Point (1 + 2)), (√(‖k‖ ^ 4 / 4 + ‖k‖ ^ 2 * (4 * π / ‖k‖ ^ 2)) - ‖k‖ ^ 2 / 2 - 4 * π / ‖k‖ ^ 2) / (2 * (2 * π) ^ (1 + 2)) = -(c * ∫ (x : ℝ) in Ioi 0, 1 + x ^ 4 - x ^ 2 * √(x ^ 4 + 2))
  rw [integral_fun_norm_addHaar _ fun q => (√(q ^ 4 / 4 + q ^ 2 * (4 * π / q ^ 2)) - q ^ 2 / 2 -
    4 * π / q ^ 2) / (2 * (2 * π) ^ (1 + 2))]
  --> ⊢ Module.finrank ℝ (Point (1 + 2)) • volume.real (Metric.ball 0 1) • ∫ (y : ℝ) in Ioi 0, y ^ (Module.finrank ℝ (Point (1 + 2)) - 1) • ((√(y ^ 4 / 4 + y ^ 2 * (4 * π / y ^ 2)) - y ^ 2 / 2 - 4 * π / y ^ 2) / (2 * (2 * π) ^ (1 + 2))) = …
  nth_rw 1 [← mul_zero (π * c), ← integral_comp_mul_left_Ioi' _ _ (by positivity)]
  --> ⊢ Module.finrank ℝ (Point (1 + 2)) • volume.real (Metric.ball 0 1) • (π * c) • ∫ (x : ℝ) in Ioi 0, (π * c * x) ^ … • ((√((π * c * x) ^ 4 / 4 + (π * c * x) ^ 2 * (4 * π / (π * c * x) ^ 2)) - (π * c * x) ^ 2 / 2 - 4 * π / (π * c * x) ^ 2) / (2 * (2 * π) ^ (1 + 2))) = …
  simp only [nsmul_eq_mul, smul_eq_mul, ← integral_neg, ← integral_const_mul]
  --> ⊢ ∫ (a : ℝ) in Ioi 0, ↑(Module.finrank ℝ (Point (1 + 2))) * (volume.real (Metric.ball 0 1) * (π * c * ((π * c * a) ^ … * ((√((π * c * a) ^ 4 / 4 + (π * c * a) ^ 2 * (4 * π / (π * c * a) ^ 2)) - (π * c * a) ^ 2 / 2 - 4 * π / (π * c * a) ^ 2) / (2 * (2 * π) ^ (1 + 2)))))) = ∫ (a : ℝ) in Ioi 0, -(c * (1 + a ^ 4 - a ^ 2 * √(a ^ 4 + 2)))
  refine setIntegral_congr_fun measurableSet_Ioi fun x (hx : 0 < x) => ?_
  --> x : ℝ;  hx : 0 < x
  --> ⊢ ↑(Module.finrank ℝ (Point (1 + 2))) * (volume.real (Metric.ball 0 1) * (π * c * ((π * c * x) ^ … * ((√((π * c * x) ^ 4 / 4 + (π * c * x) ^ 2 * (4 * π / (π * c * x) ^ 2)) - (π * c * x) ^ 2 / 2 - 4 * π / (π * c * x) ^ 2) / (2 * (2 * π) ^ (1 + 2)))))) = -(c * (1 + x ^ 4 - x ^ 2 * √(x ^ 4 + 2)))
  have root : (π * c * x) ^ 4 / 4 + (π * c * x) ^ 2 * (4 * π / (π * c * x) ^ 2) =
      ((π * c) ^ 2 / 2) ^ 2 * (x ^ 4 + 2) := by rw [fourth]; /-> ⊢ (π * c * x) ^ 4 / 4 + (π * c * x) ^ 2 * ((π * c) ^ 4 / 2 / (π * c * x) ^ 2) = ((π * c) ^ 2 / 2) ^ 2 * (x ^ 4 + 2) -/ field
  rw [root, sqrt_mul (by positivity), sqrt_sq (by positivity), Measure.real,
    EuclideanSpace.volume_ball_fin_three, fourth]
  --> ⊢ ↑(Module.finrank ℝ (Point (1 + 2))) * ((ENNReal.ofReal 1 ^ 3 * ENNReal.ofReal (π * 4 / 3)).toReal * (π * c * (… * (((π * c) ^ 2 / 2 * √(x ^ 4 + 2) - (π * c * x) ^ 2 / 2 - (π * c) ^ 4 / 2 / (π * c * x) ^ 2) / (2 * (2 * π) ^ (1 + 2)))))) = …
  norm_num [show 0 ≤ π * 4 / 3 by positivity]
  --> ⊢ 3 * (π * 4 / 3 * (π * c * ((π * c * x) ^ 2 * (… / (2 * (2 * π) ^ 3))))) = …
  linear_combination (norm := field) c * (1 + x ^ 4 - x ^ 2 * √(x ^ 4 + 2)) / (4 * π) * fourth

/-- **Foldy's law in space**, at the density `ρ`, for any cell and any statistics. -/
theorem foldy_three : ∃ C, ∀ᶠ ρ : ℝ in atTop, ∀ e : Fin 3 → Point 3, cellVolume e = ρ⁻¹ →
    ∀ᶠ n : ℕ in atTop, ∀ ψ : Config 3 (n ^ 3) → ℝ, ContDiff ℝ 1 ψ → HasCompactSupport ψ →
      ∫ x, ψ x ^ 2 = 1 → n ^ 3 * (-foldyConstant * ρ ^ (1 / 4 : ℝ) - C * log ρ ^ 2) ≤
        meanEnergy (coulombEnergy e n) ψ := by
  obtain ⟨C, h⟩ := foldy 1
  --> C : ℝ
  --> h : ∀ᶠ (κ : ℝ) in atTop, ∀ (e : Fin (1 + 2) → Point (1 + 2)), cellVolume e = (κ ^ (1 + 3))⁻¹ → GasAtLeast coulombKernel e (foldyEnergy 1 * κ - C * log κ ^ 2)
  use C / 16
  --> ⊢ ∀ᶠ (ρ : ℝ) in atTop, ∀ (e : Fin 3 → Point 3), cellVolume e = ρ⁻¹ → ∀ᶠ (n : ℕ) in atTop, ∀ (ψ : Config 3 (n ^ 3) → ℝ), ContDiff ℝ 1 ψ → HasCompactSupport ψ → … → ↑n ^ 3 * (-foldyConstant * ρ ^ (1 / 4) - C / 16 * log ρ ^ 2) ≤ meanEnergy (coulombEnergy e n) ψ
  filter_upwards [(tendsto_rpow_atTop (y := 1 / 4) (by norm_num)).eventually h,
    eventually_gt_atTop 0] with ρ h hρ e cell
  --> ρ : ℝ
  --> h : ∀ (e : Fin (1 + 2) → Point (1 + 2)), cellVolume e = ((ρ ^ (1 / 4)) ^ (1 + 3))⁻¹ → GasAtLeast coulombKernel e (foldyEnergy 1 * ρ ^ (1 / 4) - C * log (ρ ^ (1 / 4)) ^ 2)
  --> hρ : 0 < ρ;  e : Fin 3 → Point 3;  cell : cellVolume e = ρ⁻¹
  filter_upwards [h e (by norm_num [cell, ← rpow_mul_natCast hρ.le])] with n h
  --> n : ℕ
  --> h : ∀ (ψ : Config (1 + 2) (n ^ (1 + 2)) → ℝ), ContDiff ℝ 1 ψ → HasCompactSupport ψ → ∫ (x : Config (1 + 2) (n ^ (1 + 2))), ψ x ^ 2 = 1 → ↑n ^ (1 + 2) * … ≤ meanEnergy (jelliumEnergy coulombKernel (backgroundCharge e n)) ψ
  rwa [foldyEnergy_one, log_rpow hρ, ← coulombEnergy_eq_jelliumEnergy (by simpa [cell]),
    show C * (1 / 4 * log ρ) ^ 2 = C / 16 * log ρ ^ 2 by ring] at h

end Jellium.Reveal

end Reveal.Foldy

/-! # Part 4. Reading a schedule's certificate

At any other density a program finds the schedule, as sums of Gaussians. The sections named `Facts`
are best read beside `numerics.py`, whose functions Lean sees under the same names.
-/

section Reveal.Mixtures

/-! # Sums of Gaussians

In our certificate every function is a sum of Gaussians, or a *mixture*. So are their products and
their Fourier transforms, and all the integrals that we need have closed forms. -/

open Filter Finset MeasureTheory Real Topology

namespace Jellium.Reveal

variable {d : ℕ} {β a : ℝ}

/-! ## One Gaussian -/

/-- The integral of `k ^ (2 n) exp (-β k²)` in `d` dimensions. -/
noncomputable def gaussianMoment (d n : ℕ) (β : ℝ) : ℝ :=
  √(π / β) ^ d * ∏ l ∈ range n, (d + 2 * l : ℕ) / (2 * β)

/-- In polar coordinates, this is the recursion of the Gamma function. -/
theorem integral_pow_mul_gaussian [NeZero d] (hβ : 0 < β) (n : ℕ) :
    ∫ k : Point d, ‖k‖ ^ (2 * n) * exp (-β * ‖k‖ ^ 2) = gaussianMoment d n β := by
  have line (m : ℕ) := integral_rpow_mul_exp_neg_mul_rpow (q := m) two_pos (by grind) hβ
  --> line : ∀ (m : ℕ), ∫ (x : ℝ) in Set.Ioi 0, x ^ ↑m * rexp (-β * x ^ 2) = β ^ (-(↑m + 1) / 2) * (1 / 2) * Gamma ((↑m + 1) / 2)
  simp only [rpow_natCast, rpow_two] at line
  --> line : ∀ (m : ℕ), ∫ (x : ℝ) in Set.Ioi 0, x ^ m * rexp (-β * x ^ 2) = …
  have polar (n : ℕ) :=
    integral_fun_norm_addHaar (E := Point d) volume fun k => k ^ (2 * n) * exp (-β * k ^ 2)
  --> polar : ∀ (n : ℕ), ∫ (x : Point d), ‖x‖ ^ (2 * n) * rexp (-β * ‖x‖ ^ 2) = Module.finrank ℝ (Point d) • volume.real (Metric.ball 0 1) • ∫ (y : ℝ) in Set.Ioi 0, y ^ (Module.finrank ℝ (Point d) - 1) • (y ^ (2 * n) * rexp (-β * y ^ 2))
  have power (n : ℕ) : ((d - 1 + 2 * n : ℕ) + 1 : ℝ) / 2 = d / 2 + n := by
    push_cast [NeZero.one_le]
    --> ⊢ (↑d - 1 + 2 * ↑n + 1) / 2 = ↑d / 2 + ↑n
    ring
  simp only [smul_eq_mul, ← mul_assoc, ← pow_add, line, finrank_euclideanSpace_fin, neg_div, power,
    rpow_neg hβ.le] at polar
  --> polar : ∀ (n : ℕ), … = d • (volume.real (Metric.ball 0 1) * (β ^ (↑d / 2 + ↑n))⁻¹ * (1 / 2) * Gamma (↑d / 2 + ↑n))
  induction n with
  --> ⊢ ∫ (k : Point d), ‖k‖ ^ (2 * 0) * rexp (-β * ‖k‖ ^ 2) = gaussianMoment d 0 β
  | zero => simpa [gaussianMoment] using integral_gaussian_point hβ
  | succ n ih =>
    --> ih : ∫ (k : Point d), ‖k‖ ^ (2 * n) * rexp (-β * ‖k‖ ^ 2) = gaussianMoment d n β
    --> ⊢ ∫ (k : Point d), ‖k‖ ^ (2 * (n + 1)) * rexp (-β * ‖k‖ ^ 2) = gaussianMoment d (n + 1) β
    rw [gaussianMoment, prod_range_succ, ← mul_assoc, ← gaussianMoment, ← ih, polar, polar,
      Nat.cast_succ, ← add_assoc, Gamma_add_one (by positivity [NeZero.pos d]), rpow_add_one hβ.ne']
    --> ⊢ d • (volume.real (Metric.ball 0 1) * (β ^ (↑d / 2 + ↑n) * β)⁻¹ * (1 / 2) * ((↑d / 2 + ↑n) * Gamma (↑d / 2 + ↑n))) = d • (volume.real (Metric.ball 0 1) * (β ^ (↑d / 2 + ↑n))⁻¹ * (1 / 2) * Gamma (↑d / 2 + ↑n)) * (↑(d + 2 * n) / (2 * β))
    push_cast
    --> ⊢ … = … * ((↑d + 2 * ↑n) / (2 * β))
    ring

/-! ## Mixtures -/

/-- A sum of Gaussians. -/
structure Mixture where
  /-- Their number. -/
  size : ℕ
  /-- Each is `height * exp (-rate * r²)`. -/
  (height rate : ℕ → ℝ)
  pos : ∀ i < size, 0 < rate i

namespace Mixture

variable (M L : Mixture)

/-- The value at `r² = s`. -/
noncomputable def eval (s : ℝ) : ℝ := ∑ i ∈ range M.size, M.height i * exp (-M.rate i * s)

/-- The same, as a function in space. -/
noncomputable abbrev value (d : ℕ) (r : Point d) : ℝ := M.eval (‖r‖ ^ 2)

@[fun_prop]
theorem continuous_eval : Continuous M.eval := by
  unfold eval
  --> ⊢ Continuous fun s => ∑ i ∈ range M.size, M.height i * rexp (-M.rate i * s)
  fun_prop

/-- A product has a Gaussian for each pair. -/
def mul : Mixture where
  size := M.size * L.size
  height p := M.height (p / L.size) * L.height (p % L.size)
  rate p := M.rate (p / L.size) + L.rate (p % L.size)
  pos p lt := add_pos (M.pos _ (Fin.divNat ⟨p, lt⟩).2) (L.pos _ (Fin.modNat ⟨p, lt⟩).2)

theorem eval_mul (s : ℝ) : (M.mul L).eval s = M.eval s * L.eval s := by
  simp only [eval, mul, sum_range, sum_mul_sum, ← Fintype.sum_prod_type']
  --> ⊢ ∑ i, M.height (↑i / L.size) * L.height (↑i % L.size) * rexp (-(M.rate (↑i / L.size) + L.rate (↑i % L.size)) * s) = ∑ x, M.height ↑x.1 * rexp (-M.rate ↑x.1 * s) * (L.height ↑x.2 * rexp (-L.rate ↑x.2 * s))
  refine Fintype.sum_equiv finProdFinEquiv.symm _ _ fun p => ?_
  --> p : Fin (M.size * L.size)
  --> ⊢ M.height (↑p / L.size) * L.height (↑p % L.size) * rexp (-(M.rate (↑p / L.size) + L.rate (↑p % L.size)) * s) = M.height ↑(finProdFinEquiv.symm p).1 * rexp (-M.rate ↑(finProdFinEquiv.symm p).1 * s) * (L.height ↑(finProdFinEquiv.symm p).2 * rexp (-L.rate ↑(finProdFinEquiv.symm p).2 * s))
  simp [add_mul, exp_add]
  --> ⊢ … * (rexp (-(L.rate (↑p % L.size) * s)) * rexp (-(M.rate (↑p / L.size) * s))) = M.height (↑p / L.size) * rexp (-(M.rate (↑p / L.size) * s)) * (L.height (↑p % L.size) * rexp (-(L.rate (↑p % L.size) * s)))
  ring

/-- The derivative in `r²`. -/
def slope : Mixture := { M with height i := -M.rate i * M.height i }

theorem hasDerivAt (s : ℝ) : HasDerivAt M.eval (M.slope.eval s) s :=
  .fun_sum fun i _ => (((hasDerivAt_id' s).const_mul _).exp.const_mul _).congr_deriv <| by
    --> ⊢ M.height i * (rexp (-M.rate i * s) * (-M.rate i * 1)) = M.slope.height i * rexp (-M.slope.rate i * s)
    simp only [slope]
    --> ⊢ M.height i * (rexp (-M.rate i * s) * (-M.rate i * 1)) = -M.rate i * M.height i * rexp (-M.rate i * s)
    ring

/-- The mixture whose spectrum is `M`. -/
noncomputable def transform (d : ℕ) : Mixture where
  size := M.size
  height i := M.height i * √(π / M.rate i) ^ d
  rate i := 1 / (4 * M.rate i)
  pos i lt := by positivity [M.pos i lt]

theorem hasSpectrum : HasSpectrum ((M.transform d).value d) (M.value d) := by
  refine .sum (s := range M.size) fun i mem => ?_
  --> i : ℕ;  mem : i ∈ range M.size
  --> ⊢ HasSpectrum (fun r => (M.transform d).height i * rexp (-(M.transform d).rate i * ‖r‖ ^ 2)) fun k => M.height i * rexp (-M.rate i * ‖k‖ ^ 2)
  convert (hasSpectrum_gaussian (d := d) (M.pos i (mem_range.1 mem))).const_mul (M.height i) using 2
  --> x✝ : Point d
  --> ⊢ (M.transform d).height i * rexp (-(M.transform d).rate i * ‖x✝‖ ^ 2) = M.height i * (√(π / M.rate i) ^ d * rexp (-‖x✝‖ ^ 2 / (4 * M.rate i)))
  simp only [transform]
  --> ⊢ M.height i * √(π / M.rate i) ^ d * rexp (-(1 / (4 * M.rate i)) * ‖x✝‖ ^ 2) = …
  ring_nf

/-- The overlap of the clouds whose spectra are `M` and `L`. -/
noncomputable abbrev overlap (d : ℕ) : Mixture := (M.mul L).transform d

theorem hasSpectrum_overlap :
    HasSpectrum ((M.overlap L d).value d) fun k => M.value d k * L.value d k :=
  (M.mul L).hasSpectrum.congr_ae (.of_forall fun _ => eval_mul ..)

theorem memLp : MemLp (M.value d) 2 := (memLp_two_iff_integrable_sq (by fun_prop)).2 <| by
  --> ⊢ Integrable (fun x => M.value d x ^ 2) volume
  simpa only [← sq] using (M.hasSpectrum_overlap M).integrable

/-- The integral of `k ^ (2 n)` times the mixture. -/
noncomputable def moment (d n : ℕ) : ℝ :=
  ∑ i ∈ range M.size, M.height i * gaussianMoment d n (M.rate i)

theorem integral_pow_mul [NeZero d] (n : ℕ) : Integrable (fun k => ‖k‖ ^ (2 * n) * M.value d k) ∧
    ∫ k, ‖k‖ ^ (2 * n) * M.value d k = M.moment d n := by
  have each (i : Fin M.size) := integral_pow_mul_gaussian (d := d) (M.pos i i.2) n
  --> each : ∀ (i : Fin M.size), ∫ (k : Point d), ‖k‖ ^ (2 * n) * rexp (-M.rate ↑i * ‖k‖ ^ 2) = gaussianMoment d n (M.rate ↑i)
  have int (i) := (Integrable.of_integral_ne_zero ((each i).trans_ne (by
    --> i : Fin M.size  ⊢ gaussianMoment d n (M.rate ↑i) ≠ 0
    unfold gaussianMoment; positivity [M.pos i i.2, NeZero.pos d]))).const_mul (M.height i)
  --> int : ∀ (i : Fin M.size), Integrable (fun x => M.height ↑i * (‖x‖ ^ (2 * n) * rexp (-M.rate ↑i * ‖x‖ ^ 2))) volume
  simp only [eval, moment, sum_range, mul_sum, mul_left_comm _ (M.height _)]
  --> ⊢ Integrable (fun k => ∑ x, M.height ↑x * (‖k‖ ^ (2 * n) * rexp (-M.rate ↑x * ‖k‖ ^ 2))) volume ∧ ∫ (k : Point d), ∑ x, M.height ↑x * (‖k‖ ^ (2 * n) * rexp (-M.rate ↑x * ‖k‖ ^ 2)) = ∑ i, M.height ↑i * gaussianMoment d n (M.rate ↑i)
  refine ⟨integrable_finsetSum _ fun i _ => int i, ?_⟩
  --> ⊢ ∫ (k : Point d), ∑ x, M.height ↑x * (‖k‖ ^ (2 * n) * rexp (-M.rate ↑x * ‖k‖ ^ 2)) = ∑ i, M.height ↑i * gaussianMoment d n (M.rate ↑i)
  simp only [integral_finsetSum _ fun i _ => int i, integral_const_mul, each]

theorem isCurrent [NeZero d] : IsCurrent (M.value d) := by
  have mem (n) : MemLp (fun k => ‖k‖ ^ n * M.value d k) 2 :=
    (memLp_two_iff_integrable_sq (by fun_prop)).2 <| by
      --> n : ℕ  ⊢ Integrable (fun x => (‖x‖ ^ n * M.value d x) ^ 2) volume
      simpa only [value, eval_mul, ← sq, pow_mul', mul_pow] using ((M.mul M).integral_pow_mul n).1
  exact ⟨by simp +contextual [value], by fun_prop, by simpa using mem 1, mem 2⟩

/-- The square of a pull, in closed form. -/
theorem pullSq_eq [NeZero d] (x y : Point d) :
    pullSq (currentOf (M.value d)) x (cloudOf L.memLp y) =
      4 * ‖x - y‖ ^ 2 * (M.overlap L d).slope.eval (‖x - y‖ ^ 2) ^ 2 := by
  rw [M.isCurrent.pullSq_eq_fderiv _ x y M.memLp (M.hasSpectrum_overlap L)]
  --> ⊢ ∑ i, (fderiv ℝ ((M.overlap L d).value d) (x - y)) (axis i) ^ 2 = …
  generalize x - y = r
  --> r : Point d
  --> ⊢ ∑ i, (fderiv ℝ ((M.overlap L d).value d) r) (axis i) ^ 2 = 4 * ‖r‖ ^ 2 * (M.overlap L d).slope.eval (‖r‖ ^ 2) ^ 2
  have deriv : HasFDerivAt ((M.overlap L d).value d) _ r :=
    ((M.overlap L d).hasDerivAt _).comp_hasFDerivAt r (hasFDerivAt_id r).norm_sq
  --> deriv : HasFDerivAt ((M.overlap L d).value d) ((M.overlap L d).slope.eval (‖r‖ ^ 2) • 2 • (innerSL ℝ) (id r) ∘SL ContinuousLinearMap.id ℝ (Point d)) r
  simp [deriv.fderiv, EuclideanSpace.inner_single_right, mul_pow, ← mul_sum,
    ← EuclideanSpace.real_norm_sq_eq]
  --> ⊢ … * (2 ^ 2 * ‖r‖ ^ 2) = 4 * ‖r‖ ^ 2 * (M.overlap L d).slope.eval (‖r‖ ^ 2) ^ 2
  ring

/-- The square of the source, in closed form. -/
theorem integral_source [NeZero d] : ∫ k, (M.value d k - ‖k‖ ^ 2 * L.value d k) ^ 2 =
    (M.mul M).moment d 0 - 2 * (M.mul L).moment d 1 + (L.mul L).moment d 2 := by
  obtain ⟨int₀, eq₀⟩ := (M.mul M).integral_pow_mul (d := d) 0
  --> int₀ : Integrable (fun k => ‖k‖ ^ (2 * 0) * (M.mul M).value d k) volume
  --> eq₀ : ∫ (k : Point d), ‖k‖ ^ (2 * 0) * (M.mul M).value d k = (M.mul M).moment d 0
  obtain ⟨int₁, eq₁⟩ := (M.mul L).integral_pow_mul (d := d) 1
  --> int₁ : Integrable (fun k => ‖k‖ ^ (2 * 1) * (M.mul L).value d k) volume
  --> eq₁ : ∫ (k : Point d), ‖k‖ ^ (2 * 1) * (M.mul L).value d k = (M.mul L).moment d 1
  obtain ⟨int₂, eq₂⟩ := (L.mul L).integral_pow_mul (d := d) 2
  --> int₂ : Integrable (fun k => ‖k‖ ^ (2 * 2) * (L.mul L).value d k) volume
  --> eq₂ : ∫ (k : Point d), ‖k‖ ^ (2 * 2) * (L.mul L).value d k = (L.mul L).moment d 2
  rw [← eq₀, ← eq₁, ← eq₂, ← integral_const_mul, ← integral_sub int₀ (int₁.const_mul 2),
    ← integral_add (int₀.sub' (int₁.const_mul 2)) int₂]
  --> ⊢ … = ∫ (a : Point d), ‖a‖ ^ (2 * 0) * (M.mul M).value d a - 2 * (‖a‖ ^ (2 * 1) * (M.mul L).value d a) + ‖a‖ ^ (2 * 2) * (L.mul L).value d a
  congr with k
  --> k : Point d
  --> ⊢ … = ‖k‖ ^ (2 * 0) * (M.mul M).value d k - 2 * (‖k‖ ^ (2 * 1) * (M.mul L).value d k) + ‖k‖ ^ (2 * 2) * (L.mul L).value d k
  simp only [value, eval_mul]
  --> ⊢ (M.eval (‖k‖ ^ 2) - ‖k‖ ^ 2 * L.eval (‖k‖ ^ 2)) ^ 2 = ‖k‖ ^ (2 * 0) * (M.eval (‖k‖ ^ 2) * M.eval (‖k‖ ^ 2)) - 2 * (‖k‖ ^ (2 * 1) * (M.eval (‖k‖ ^ 2) * L.eval (‖k‖ ^ 2))) + ‖k‖ ^ (2 * 2) * (L.eval (‖k‖ ^ 2) * L.eval (‖k‖ ^ 2))
  ring

theorem tendsto_mul_eval {s : ℝ} (hs : 0 < s) :
    Tendsto (fun t => t * M.eval (t ^ 2 * s)) atTop (𝓝 0) := by
  have each (i : Fin M.size) := ((tendsto_rpow_abs_mul_exp_neg_mul_sq_cocompact
    (mul_pos (M.pos i i.2) hs) 1).mono_left atTop_le_cocompact).const_mul (M.height i)
  --> each : ∀ (i : Fin M.size), Tendsto (fun x => M.height ↑i * (|x| ^ 1 * rexp (-(M.rate ↑i * s) * x ^ 2))) atTop (𝓝 (M.height ↑i * 0))
  refine ((tendsto_finsetSum univ fun i _ => each i).mono_right (by simp)).congr' ?_
  --> ⊢ (fun b => ∑ c, M.height ↑c * (|b| ^ 1 * rexp (-(M.rate ↑c * s) * b ^ 2))) =ᶠ[atTop] fun t => t * M.eval (t ^ 2 * s)
  filter_upwards [eventually_ge_atTop 0] with t ht
  --> t : ℝ;  ht : 0 ≤ t
  --> ⊢ ∑ c, M.height ↑c * (|t| ^ 1 * rexp (-(M.rate ↑c * s) * t ^ 2)) = t * M.eval (t ^ 2 * s)
  simp only [eval, sum_range, mul_sum, abs_of_nonneg ht, rpow_one]
  --> ⊢ ∑ x, M.height ↑x * (t * rexp (-(M.rate ↑x * s) * t ^ 2)) = ∑ i, t * (M.height ↑i * rexp (-M.rate ↑i * (t ^ 2 * s)))
  exact sum_congr rfl fun _ _ => by ring_nf

/-- A potential `V` lies below `erfc (a r) / r` if `r V` never falls faster than `erfc (a r)`, since
both end at zero. -/
theorem le_ewaldShort (ha : 0 < a)
    (slow : ∀ s ≥ 0, 0 ≤ 2 / √π * a * exp (-a ^ 2 * s) + M.eval s + 2 * s * M.slope.eval s)
    {r : Point d} (hr : r ≠ 0) : M.value d r ≤ ewaldShort a r := by
  obtain ⟨s, hs, eq⟩ : ∃ s > 0, ‖r‖ ^ 2 = a ^ 2 * s := ⟨‖r‖ ^ 2 / a ^ 2, by positivity, by field⟩
  have int : Integrable fun t : ℝ => 2 / √π * a * exp (-t ^ 2 * ‖r‖ ^ 2) := .const_mul
    (by simpa [mul_comm] using integrable_exp_neg_mul_sq (b := ‖r‖ ^ 2) (by positivity)) _
  have deriv (t) : HasDerivAt (fun t => -(t * M.eval (t ^ 2 * s))) _ t :=
    ((hasDerivAt_id' t).mul ((M.hasDerivAt _).comp t ((hasDerivAt_pow 2 t).mul_const s))).neg
  --> deriv : ∀ (t : ℝ), HasDerivAt (fun t => -(t * M.eval (t ^ 2 * s))) (-(1 * (M.eval ∘ fun y => y ^ 2 * s) t + t * (M.slope.eval (t ^ 2 * s) * (↑2 * t ^ (2 - 1) * s)))) t
  have upTo (T) (le : a ≤ T) := intervalIntegral.sub_le_integral_of_hasDeriv_right_of_le le
    (HasDerivAt.continuousOn fun t _ => deriv t) (fun t _ => (deriv t).hasDerivWithinAt)
    int.integrableOn fun t _ => by
      --> T : ℝ;  le : a ≤ T;  t : ℝ;  x✝ : t ∈ Set.Ioo a T
      --> ⊢ -(1 * (M.eval ∘ fun y => y ^ 2 * s) t + t * (M.slope.eval (t ^ 2 * s) * (↑2 * t ^ (2 - 1) * s))) ≤ 2 / √π * a * rexp (-t ^ 2 * ‖r‖ ^ 2)
      linear_combination (norm := (simp [eq]; ring_nf; rfl)) slow (t ^ 2 * s) (by positivity)
  --> upTo : ∀ (T : ℝ), a ≤ T → -(T * M.eval (T ^ 2 * s)) - -(a * M.eval (a ^ 2 * s)) ≤ ∫ (y : ℝ) in a..T, 2 / √π * a * rexp (-y ^ 2 * ‖r‖ ^ 2)
  have total := le_of_tendsto_of_tendsto ((M.tendsto_mul_eval hs).neg.sub_const _)
    (intervalIntegral_tendsto_integral_Ioi a int.integrableOn tendsto_id)
    ((eventually_ge_atTop a).mono upTo)
  --> total : -0 - -(a * M.eval (a ^ 2 * s)) ≤ ∫ (x : ℝ) in Set.Ioi a, 2 / √π * a * rexp (-x ^ 2 * ‖r‖ ^ 2) ∂volume
  rw [integral_const_mul, ← eq] at total
  --> total : -0 - -(a * M.eval (‖r‖ ^ 2)) ≤ 2 / √π * a * ∫ (a : ℝ) in Set.Ioi a, rexp (-a ^ 2 * ‖r‖ ^ 2) ∂volume
  exact le_of_mul_le_mul_left (by rw [ewaldShort, coulombBand]; linarith) ha

end Mixture

end Jellium.Reveal

end Reveal.Mixtures

section Reveal.StageFacts

/-! # The part `stages` of `numerics.py` is a schedule

It lists each stage's growth and current as mixtures, and works out the costs, the shares and the
repulsion. Its only real condition is that the share stays positive. -/

open Finset Numerics Real

namespace Jellium.Reveal

/-- The assertions of the part `stages`. -/
structure StageFacts : Prop where
  dim : 2 ≤ cloud_dim
  rates : ∀ i < cloud_size, 0 < cloud_rate i
  short : ∑ s ∈ range stage_count, stage_time s < 1
  pos : ∀ s < stage_count, 0 < stage_time s ∧ 0 < stage_share (s + 1)

namespace StageFacts

variable (h : StageFacts)

/-- The spectrum of the cloud after `s` stages. -/
noncomputable def cloud (s : ℕ) : Mixture := ⟨cloud_size, cloud_height s, cloud_rate, h.rates⟩

/-- Its growth in the next stage (kind 0), or the spectrum for the current (kind 1). -/
noncomputable def change (kind s : ℕ) : Mixture :=
  ⟨cloud_size, stage_height kind s, cloud_rate, h.rates⟩

theorem cloud_succ (s : ℕ) (x : ℝ) :
    (h.cloud (s + 1)).eval x - (h.cloud s).eval x = (h.change 0 s).eval x := by
  simp [Mixture.eval, cloud, change, cloud_height, sum_range_succ, add_mul, sum_add_distrib]

theorem moment_eq (s left right n : ℕ) :
    ((h.change left s).mul (h.change right s)).moment cloud_dim n = stage_moment s left right n :=
  rfl

/-- The certificate's schedule. -/
noncomputable def schedule : Schedule cloud_dim (Waves cloud_dim) where
  stages := stage_count
  cloud s := cloudOf (h.cloud s).memLp
  current s := currentOf ((h.change 1 s).value _)
  share := stage_share
  time := stage_time
  cost := stage_cost
  cloud_zero := cloudOf_eq_zero _ (by simp [Mixture.eval, cloud, cloud_height])
  share_zero := by simp [stage_share]
  short := h.short
  isStage s lt := by
    --> ⊢ IsStage (stage_time s) (stage_cost s) (stage_share s) (stage_share (s + 1)) (cloudOf ⋯) (cloudOf ⋯) (currentOf ((h.change 1 s).value cloud_dim))
    have : NeZero cloud_dim := .of_gt h.dim
    refine (h.change 1 s).isCurrent.isStage _ _ (h.pos s lt).1 (h.pos s lt).2 ?_ ?_
    --> ⊢ (∫ (k : Point cloud_dim), ((h.cloud (s + 1)).value cloud_dim k - (h.cloud s).value cloud_dim k - ‖k‖ ^ 2 * (h.change 1 s).value cloud_dim k) ^ 2) / stage_time s = stage_cost s
    · simp [cloud_succ, Mixture.integral_source, moment_eq, stage_cost]
    --> ⊢ (∫ (k : Point cloud_dim), (‖k‖ * (h.change 1 s).value cloud_dim k) ^ 2) / (↑cloud_dim * stage_time s) = stage_share s - stage_share (s + 1)
    · simp [stage_share, sum_range_succ, ← h.moment_eq s, ← (Mixture.integral_pow_mul _ 1).2,
        Mixture.eval_mul, ← sq, mul_pow]

/-- We multiply out the squares in its repulsion. -/
theorem repulsion_eq (x y : Point cloud_dim) : h.schedule.repulsion stage_count x y = ‖x - y‖ ^ 2 *
    ∑ q ∈ range repulsion_size, repulsion_height q * exp (-repulsion_rate q * ‖x - y‖ ^ 2) := by
  have : NeZero cloud_dim := .of_gt h.dim
  have square (s e u) : ((h.change 1 s).overlap (h.cloud (s + e)) cloud_dim).slope.eval u ^ 2 =
      ∑ q ∈ range repulsion_size, pull_height s e (q / overlap_size) *
        pull_height s e (q % overlap_size) * exp (-repulsion_rate q * u) :=
    (sq _).trans (Mixture.eval_mul ..).symm
  have start (s) := square s 0
  --> start : ∀ (s : ℕ) (u : ℝ), ((h.change 1 s).overlap (h.cloud (s + 0)) cloud_dim).slope.eval u ^ 2 = ∑ q ∈ range repulsion_size, pull_height s 0 (q / overlap_size) * pull_height s 0 (q % overlap_size) * rexp (-repulsion_rate q * u)
  simp only [add_zero] at start
  --> start : ∀ (s : ℕ) (u : ℝ), ((h.change 1 s).overlap (h.cloud s) cloud_dim).slope.eval u ^ 2 = …
  simp only [Schedule.repulsion, schedule, Mixture.pullSq_eq, square, start, repulsion_height,
    mul_sum, sum_mul, sum_div, ← sum_add_distrib]
  refine sum_comm.trans (sum_congr rfl fun q _ => sum_congr rfl fun s _ => ?_)
  --> q : ℕ;  x✝¹ : q ∈ range repulsion_size;  s : ℕ;  x✝ : s ∈ range stage_count  ⊢ (long)
  simp only [sum_range_succ, sum_range_zero, add_zero]
  ring

end StageFacts

end Jellium.Reveal

end Reveal.StageFacts

section Reveal.SlackFacts

/-! # The part `slacks` of `numerics.py` cuts up the interaction

The schedule fits into `1 / r` if three functions of one variable are nonnegative. We call them
*slacks*. The numerics list their terms, and here we identify those. -/

open Finset MeasureTheory Numerics Real

namespace Jellium.Reveal

/-- The assertions of the parts `stages` and `slacks`. -/
structure SlackFacts : Prop extends StageFacts where
  smooth_pos : ∀ j < smooth_size, 0 < smooth_rate j

/-- The slack of a given kind, at `r² = s` or `k² = s`. -/
noncomputable def slack (kind : ℕ) (s : ℝ) : ℝ := ∑ t ∈ range (slack_count kind + 1),
  (slack_term kind t 0 + s * slack_term kind t 1) * exp (-slack_term kind t 2 * s)

namespace SlackFacts

variable (h : SlackFacts) (s : ℝ)

/-- The spectrum of the smooth kernel `u`. -/
noncomputable def smooth : Mixture := ⟨smooth_size, smooth_height, smooth_rate, h.smooth_pos⟩

/-- The potential that stands in for the short-range part of `1 / r`. -/
noncomputable def roof : Mixture := { h.smooth.transform cloud_dim with height := roof_height }

/-- The spectrum of the overlap of two whole clouds. -/
noncomputable def whole : Mixture := (h.cloud stage_count).mul (h.cloud stage_count)

include h in
theorem rate_pos : 0 < roof_rate 0 := h.roof.pos 0 (Nat.succ_pos _)

theorem slack_zero : slack 0 s = 2 / √π * roof_ewald * exp (-roof_ewald ^ 2 * s) + h.roof.eval s +
    2 * s * h.roof.slope.eval s := by
  rw [show roof_ewald ^ 2 = _ from sq_sqrt h.rate_pos.le, ← sum_ite_eq_of_mem' (range smooth_size) 0
    (fun t => 2 / √π * roof_ewald * exp (-roof_rate t * s)) (by simp [smooth_size])]
  --> ⊢ slack 0 s = (∑ x ∈ range smooth_size, if x = 0 then 2 / √π * roof_ewald * rexp (-roof_rate x * s) else 0) + h.roof.eval s + 2 * s * h.roof.slope.eval s
  simp only [Mixture.eval, roof, smooth, Mixture.slope, Mixture.transform, mul_sum,
    ← sum_add_distrib]
  --> ⊢ slack 0 s = ∑ x ∈ range smooth_size, ((if x = 0 then … else 0) + roof_height x * rexp (-(1 / (4 * smooth_rate x)) * s) + 2 * s * (-(1 / (4 * smooth_rate x)) * roof_height x * rexp (-(1 / (4 * smooth_rate x)) * s)))
  refine sum_congr rfl fun t mem => ?_
  --> t : ℕ;  mem : t ∈ range smooth_size
  --> ⊢ (slack_term 0 t 0 + s * slack_term 0 t 1) * rexp (-slack_term 0 t 2 * s) = (if t = 0 then 2 / √π * roof_ewald * rexp (-roof_rate t * s) else 0) + roof_height t * rexp (-(1 / (4 * smooth_rate t)) * s) + 2 * s * (-(1 / (4 * smooth_rate t)) * roof_height t * rexp (-(1 / (4 * smooth_rate t)) * s))
  simp [slack_term, slack_roof, slack_pick, mem_range.1 mem, roof_rate, add_mul]
  --> ⊢ s * (2 * ((smooth_rate t)⁻¹ * 4⁻¹) * roof_height t) * rexp (-((smooth_rate t)⁻¹ * 4⁻¹ * s)) = 2 * s * ((smooth_rate t)⁻¹ * 4⁻¹ * roof_height t * rexp (-((smooth_rate t)⁻¹ * 4⁻¹ * s)))
  ring

theorem slack_one : slack 1 s = h.smooth.eval s - h.whole.eval s := by
  rw [slack, show slack_count 1 + 1 = smooth_size + overlap_size from add_right_comm ..,
    sum_range_add, sub_eq_add_neg, Mixture.eval, ← sum_range_reflect _ h.smooth.size, Mixture.eval,
    ← sum_neg_distrib]
  congr 1 <;> refine sum_congr rfl fun t mem => ?_
  --> t : ℕ;  mem : t ∈ range h.smooth.size
  --> ⊢ (slack_term 1 t 0 + s * slack_term 1 t 1) * rexp (-slack_term 1 t 2 * s) = h.smooth.height (h.smooth.size - 1 - t) * rexp (-h.smooth.rate (h.smooth.size - 1 - t) * s)
  · simp_all [slack_term, slack_waves, slack_pick, smooth]
  --> t : ℕ;  mem : t ∈ range h.whole.size
  --> ⊢ (slack_term 1 (smooth_size + t) 0 + s * slack_term 1 (smooth_size + t) 1) * rexp (-slack_term 1 (smooth_size + t) 2 * s) = -(h.whole.height t * rexp (-h.whole.rate t * s))
  · simp_all [slack_term, slack_waves, slack_pick, whole, Mixture.mul, StageFacts.cloud,
      overlap_size, overlap_height, overlap_rate]

theorem slack_two : slack 2 s = h.roof.eval s - (h.smooth.transform cloud_dim).eval s -
    s * ∑ q ∈ range repulsion_size, repulsion_height q * exp (-repulsion_rate q * s) := by
  rw [slack, show slack_count 2 + 1 = smooth_size + repulsion_size from add_right_comm ..,
    sum_range_add]
  --> ⊢ ∑ x ∈ range smooth_size, (slack_term 2 x 0 + s * slack_term 2 x 1) * rexp (-slack_term 2 x 2 * s) + ∑ x ∈ range repulsion_size, (slack_term 2 (smooth_size + x) 0 + s * slack_term 2 (smooth_size + x) 1) * rexp (-slack_term 2 (smooth_size + x) 2 * s) = …
  simp [sum_range, slack_term, slack_pairs, slack_pick, Mixture.eval, roof, smooth, mul_sum,
    Mixture.transform, smooth_peak, roof_rate, sub_mul, mul_assoc, ← sub_eq_add_neg]

include h in
/-- The bound holds for any cell, if the slacks are nonnegative. -/
theorem gasAtLeast_of_nonneg {e : Fin cloud_dim → Point cloud_dim} {b : ℝ}
    (nonneg : ∀ kind < 3, ∀ s ≥ 0, 0 ≤ slack kind s) (he : 0 < cellVolume e)
    (hb : b < slack_bound (cellVolume e)) : GasAtLeast coulombKernel e b := by
  have : NeZero cloud_dim := .of_gt h.dim
  have ha : 0 < roof_ewald := sqrt_pos.2 h.rate_pos
  let u := h.smooth.transform cloud_dim
  let a := h.cloud stage_count
  refine h.schedule.gasAtLeast_coulomb (f := (h.whole.transform cloud_dim).value _) h.dim he ha
    (fun x y => inner_cloudOf a.memLp a.memLp x y (a.hasSpectrum_overlap a))
    h.whole.hasSpectrum.tendsto_zero u.hasSpectrum.integrable ?_ (fun x y ne => ?_) ?_
  --> ⊢ IsPositiveType (u.value cloud_dim - (h.whole.transform cloud_dim).value cloud_dim)
  · refine ⟨fun k => slack 1 (‖k‖ ^ 2), ?_, .of_forall fun k => nonneg 1 (by simp) _ (sq_nonneg _)⟩
    --> ⊢ HasSpectrum (u.value cloud_dim - (h.whole.transform cloud_dim).value cloud_dim) fun k => slack 1 (‖k‖ ^ 2)
    convert h.smooth.hasSpectrum.add ((h.whole.hasSpectrum (d := cloud_dim)).const_mul (-1)) <;>
      simp [h.slack_one, sub_eq_add_neg, u]
  --> x y : Point cloud_dim;  ne : x ≠ y
  --> ⊢ ⋯.schedule.repulsion ⋯.schedule.stages x y ≤ ewaldShort roof_ewald (x - y) - u.value cloud_dim (x - y)
  · have roof := h.roof.le_ewaldShort ha (fun s hs => h.slack_zero s ▸ nonneg 0 (by simp) s hs)
      (sub_ne_zero.2 ne)
    --> roof : h.roof.value cloud_dim (x - y) ≤ ewaldShort roof_ewald (x - y)
    have pairs := nonneg 2 (by simp) _ (sq_nonneg ‖x - y‖)
    --> pairs : 0 ≤ slack 2 (‖x - y‖ ^ 2)
    rw [h.slack_two, ← h.repulsion_eq, sub_nonneg] at pairs
    --> pairs : ⋯.schedule.repulsion stage_count x y ≤ h.roof.eval (‖x - y‖ ^ 2) - (h.smooth.transform cloud_dim).eval (‖x - y‖ ^ 2)
    exact pairs.trans (sub_le_sub_right roof _)
  --> ⊢ b < -(∑ s ∈ range ⋯.schedule.stages, ⋯.schedule.cost s + (2 / ↑(cloud_dim - 1) * (√π / roof_ewald) ^ (cloud_dim - 1) - ∫ (r : Point cloud_dim), u.value cloud_dim r) / cellVolume e + (2 / √π * roof_ewald + (u.value cloud_dim 0 - (h.whole.transform cloud_dim).value cloud_dim 0))) / 2
  · have total : ∫ r, u.value cloud_dim r = u.moment cloud_dim 0 := by
      simpa using (u.integral_pow_mul 0).2
    have peak (M : Mixture) : M.value cloud_dim 0 = ∑ i ∈ range M.size, M.height i := by
      simp [Mixture.eval]
    rwa [total, peak, peak]

-- Left out here: 9 repetitive declarations (taylor_le, Term, eval, …, le_sum_eval).
end SlackFacts
end Jellium.Reveal
end Reveal.SlackFacts
section Reveal.SignFacts
open Finset Numerics Real
namespace Jellium.Reveal
open SumRule (Term le_sum_eval abs_sum_eval_le)

/-- All the assertions about the certificate. -/
structure SignFacts : Prop extends SlackFacts where
  flat : ∀ kind < 3, slack_term kind 0 1 = 0
  decays : ∀ kind < 3, ∀ t < slack_count kind, 0 < slack_decay kind t
  pieces : ∀ kind < 3, ∀ i < slack_pieces, 0 ≤ slack_knot kind (i + 1) ∧
    slack_holds kind 40 (slack_knot kind i) (slack_knot kind (i + 1)) = 1
  ends : ∀ kind < 3, slack_knot kind 0 = 0 ∧
    slack_size kind 0 (slack_knot kind slack_pieces) < slack_term kind 0 0

/-- The `m`th derivative of a term, after we have divided it by the slowest exponential. -/
noncomputable def slackJet (kind m t : ℕ) : Term :=
  ⟨slack_jet kind m t 0, slack_jet kind m t 1, 0, slack_decay kind t⟩

/-- A slack, divided by that exponential. -/
noncomputable def scaledSlack (kind : ℕ) (s : ℝ) : ℝ :=
  slack_term kind 0 0 + ∑ t ∈ range (slack_count kind), (slackJet kind 0 t).eval s

namespace SignFacts

variable {kind : ℕ} {s lo hi : ℝ} (h : SignFacts) (hk : kind < 3)

include h hk

theorem slack_eq : slack kind s = scaledSlack kind s * exp (-slack_term kind 0 2 * s) := by
  rw [scaledSlack, add_mul, sum_mul, add_comm, slack, sum_range_succ', h.flat kind hk]
  --> ⊢ ∑ k ∈ range (slack_count kind), (slack_term kind (k + 1) 0 + s * slack_term kind (k + 1) 1) * rexp (-slack_term kind (k + 1) 2 * s) + (slack_term kind 0 0 + s * 0) * rexp (-slack_term kind 0 2 * s) = ∑ i ∈ range (slack_count kind), (slackJet kind 0 i).eval s * rexp (-slack_term kind 0 2 * s) + slack_term kind 0 0 * rexp (-slack_term kind 0 2 * s)
  simp [slackJet, Term.eval, slack_jet, slack_decay, mul_assoc, ← exp_add, sub_mul,
    ← sub_eq_add_neg]

/-- Taylor's series bounds it on one piece. -/
theorem least_le (order : ℕ) (nonneg : 0 ≤ lo) (mem : s ∈ Set.Icc lo hi) :
    slack_least kind order lo hi ≤ scaledSlack kind s := by
  grw [scaledSlack, ← le_sum_eval (t := slackJet kind)
    (fun m t => by simp [slackJet, Term.deriv, slack_jet.eq_1 _ (m + 1)]) order
    (fun t mem => h.decays kind hk t (mem_range.1 mem)) nonneg mem]
  --> ⊢ slack_least kind order lo hi ≤ slack_term kind 0 0 + (∑ i ∈ range (slack_count kind), (slackJet kind 0 i).eval lo + ∑ m ∈ range order, min (∑ i ∈ range (slack_count kind), (slackJet kind (m + 1) i).eval lo) 0 * ((hi - lo) ^ (m + 1) / ↑(m + 1).factorial) - (∑ i ∈ range (slack_count kind), (slackJet kind (order + 1) i).size lo) * ((hi - lo) ^ (order + 1) / ↑(order + 1).factorial))
  simp [slack_least, slack_size, slackJet, Term.eval, Term.size]

/-- The bisection is sound. -/
theorem pos_of_holds {depth : ℕ} (holds : slack_holds kind depth lo hi = 1) (nonneg : 0 ≤ lo)
    (mem : s ∈ Set.Icc lo hi) : 0 < scaledSlack kind s := by
  induction depth generalizing lo hi with
  --> holds : slack_holds kind 0 lo hi = 1
  | zero => grind [slack_holds]
  --> ih : ∀ {lo hi : ℝ}, slack_holds kind depth lo hi = 1 → 0 ≤ lo → s ∈ Set.Icc lo hi → 0 < scaledSlack kind s
  --> holds : slack_holds kind (depth + 1) lo hi = 1
  | succ depth ih => grind [slack_holds, h.least_le hk slack_order nonneg mem]

/-- The pieces and the tail cover the half-line. -/
theorem scaledSlack_pos (nonneg : 0 ≤ s) : 0 < scaledSlack kind s := by
  obtain ⟨start, tail⟩ := h.ends kind hk
  --> start : slack_knot kind 0 = 0
  --> tail : slack_size kind 0 (slack_knot kind slack_pieces) < slack_term kind 0 0
  by_contra fails
  --> fails : ¬0 < scaledSlack kind s  ⊢ False
  have beyond (i) (le : i ≤ slack_pieces) : slack_knot kind i ∈ Set.Icc 0 s := by
    induction i with
    --> le : 0 ≤ slack_pieces  ⊢ slack_knot kind 0 ∈ Set.Icc 0 s
    | zero => simpa [start]
    | succ i ih =>
      --> ih : i ≤ slack_pieces → slack_knot kind i ∈ Set.Icc 0 s;  le : i + 1 ≤ slack_pieces
      --> ⊢ slack_knot kind (i + 1) ∈ Set.Icc 0 s
      obtain ⟨next, holds⟩ := h.pieces kind hk i le
      --> next : 0 ≤ slack_knot kind (i + 1)
      --> holds : slack_holds kind 40 (slack_knot kind i) (slack_knot kind (i + 1)) = 1
      grind [h.pos_of_holds (s := s) hk holds]
  apply fails
  --> ⊢ 0 < scaledSlack kind s
  grw [scaledSlack, ← neg_le_of_abs_le (abs_sum_eval_le (t := slackJet kind 0)
    (fun t mem => h.decays kind hk t (mem_range.1 mem)) (beyond _ le_rfl).1 (beyond _ le_rfl).2)]
  --> ⊢ 0 < slack_term kind 0 0 + -∑ i ∈ range (slack_count kind), (slackJet kind 0 i).size (slack_knot kind slack_pieces)
  simpa [slack_size, slackJet, Term.size] using tail

omit hk in
/-- **The certificate's lower bound**, for any cell and any statistics. -/
theorem gasAtLeast {d : ℕ} {e : Fin d → Point d} {b : ℝ} (dim : cloud_dim = d)
    (he : 0 < cellVolume e) (hb : b < slack_bound (cellVolume e)) :
    GasAtLeast coulombKernel e b := by
  subst dim
  --> e : Fin cloud_dim → Point cloud_dim
  exact h.gasAtLeast_of_nonneg (fun kind hk s hs =>
    h.slack_eq hk ▸ (mul_pos (h.scaledSlack_pos hk hs) (exp_pos _)).le) he hb

end SignFacts

end Jellium.Reveal

end Reveal.SignFacts

/-! # The bounds for our system -/

open Jellium Numerics

theorem cell_volume_eq : cell_volume = cellVolume edge := by
  rw [cellVolume, Matrix.det_fin_two]
  rfl

theorem main : Facts → Claim (-0.0257368) := by
  rintro ⟨stages1, stages2, stages3, stages4, slacks1, signs1, signs2, signs3, signs4, positive,
    dim, lower, -⟩
  --> stages1 : 2 ≤ cloud_dim;  stages2 : ∀ i < cloud_size, 0 < cloud_rate i
  --> stages3 : ∑ s ∈ Finset.range stage_count, stage_time s < 1
  --> stages4 : ∀ s < stage_count, 0 < stage_time s ∧ 0 < stage_share (s + 1)
  --> slacks1 : ∀ j < smooth_size, 0 < smooth_rate j;  signs1 : ∀ kind < 3, slack_term kind 0 1 = 0
  --> signs2 : ∀ kind < 3, ∀ t < slack_count kind, 0 < slack_decay kind t
  --> signs3 : ∀ kind < 3, ∀ i < slack_pieces, 0 ≤ slack_knot kind (i + 1) ∧ slack_holds kind 40 (slack_knot kind i) (slack_knot kind (i + 1)) = 1
  --> signs4 : ∀ kind < 3, slack_knot kind 0 = 0 ∧ slack_size kind 0 (slack_knot kind slack_pieces) < slack_term kind 0 0
  --> positive : 0 < cell_volume;  dim : cloud_dim = 2;  lower : -257368e-7 < slack_bound cell_volume
  rw [cell_volume_eq] at positive lower
  --> positive : 0 < cellVolume edge;  lower : -257368e-7 < slack_bound (cellVolume edge)
  · -- We don't need Foldy's law here. But the check replays only what this theorem mentions.
    have _ := Reveal.foldy_three
    --> x✝ : ∃ C, ∀ᶠ (ρ : ℝ) in Filter.atTop, ∀ (e : Fin 3 → Point 3), cellVolume e = ρ⁻¹ → ∀ᶠ (n : ℕ) in Filter.atTop, ∀ (ψ : Config 3 (n ^ 3) → ℝ), ContDiff ℝ 1 ψ → HasCompactSupport ψ → ∫ (x : Config 3 (n ^ 3)), ψ x ^ 2 = 1 → ↑n ^ 3 * (-Reveal.foldyConstant * ρ ^ (1 / 4) - C * Real.log ρ ^ 2) ≤ meanEnergy (coulombEnergy e n) ψ
    have facts : Reveal.SignFacts :=
      ⟨⟨⟨stages1, stages2, stages3, stages4⟩, slacks1⟩, signs1, signs2, signs3, signs4⟩
    exact (facts.gasAtLeast dim positive lower).energyAtLeast (up := (· / 2)) positive
```
